# Correlation energy of BeB⁺: bounds proved in Lean

## Problem

I want rigorous lower and upper bounds on the size of the correlation energy of BeB⁺ with its nuclei 3.427 bohr apart, in hartree: its Hartree-Fock energy minus its exact lowest energy at the same spin projection. The Hartree-Fock energy is the global infimum over 4 real orthonormal orbitals that each hold two electrons, with no spatial symmetry imposed. The Hamiltonian is the nonrelativistic Coulomb one, with fixed point nuclei. The Lean file below gives their positions in bohr.

## Result

The exact value is between 0.152427 and 0.434860. The bounds differ by 65% of the upper one.

## The claim in Lean 4

```lean
import Mathlib

open MeasureTheory

abbrev Space := EuclideanSpace ℝ (Fin 3)

/-- `N` quantum particles: their masses, their potential energy, and a condition on their wave function. -/
structure Particles (N : ℕ) where
  mass : Fin N → ℝ
  potential : (Fin N → Space) → ℝ
  Allowed : ((Fin N → Space) → ℝ) → Prop

def Particles.IsState {N : ℕ} (S : Particles N) (ψ : (Fin N → Space) → ℝ) : Prop :=
  ContDiff ℝ (⊤ : ℕ∞) ψ ∧ HasCompactSupport ψ ∧ S.Allowed ψ ∧ ∫ x, ψ x ^ 2 = 1

noncomputable def kinetic {N : ℕ} (mass : Fin N → ℝ) (ψ : (Fin N → Space) → ℝ)
    (x : Fin N → Space) : ℝ :=
  ∑ i, ∑ k, fderiv ℝ ψ x (Pi.single i (EuclideanSpace.single k 1)) ^ 2 / (2 * mass i)

noncomputable def Particles.energy {N : ℕ} (S : Particles N) (ψ : (Fin N → Space) → ℝ) : ℝ :=
  ∫ x, (kinetic S.mass ψ x + S.potential x * ψ x ^ 2)

noncomputable def Particles.groundEnergy {N : ℕ} (S : Particles N) : ℝ :=
  sInf (S.energy '' {ψ | S.IsState ψ})

/-- The Pauli principle for electrons, of which the first `up` have spin up and the rest spin down. -/
def Pauli {N : ℕ} (up : ℕ) (ψ : (Fin N → Space) → ℝ) : Prop :=
  ∀ i j : Fin N, i ≠ j → (i.val < up ↔ j.val < up) → ∀ x, ψ (x ∘ Equiv.swap i j) = -ψ x

/-- The Coulomb energy of electrons at `x`, among nuclei given as (charge, position). -/
noncomputable def coulomb {N : ℕ} (nuclei : List (ℝ × Space)) (x : Fin N → Space) : ℝ :=
  ∑ i, ((∑ j ∈ Finset.Iio i, 1 / ‖x i - x j‖) - (nuclei.map fun n => n.1 / ‖x i - n.2‖).sum)

/-- The Coulomb repulsion of the nuclei, with each pair counted once. -/
noncomputable def nuclearRepulsion : List (ℝ × Space) → ℝ
  | [] => 0
  | n :: rest => (rest.map fun m => n.1 * m.1 / ‖n.2 - m.2‖).sum + nuclearRepulsion rest

/-- `N` electrons, `up` of them with spin up, among fixed nuclei. -/
noncomputable def molecule (N up : ℕ) (nuclei : List (ℝ × Space)) : Particles N where
  mass _ := 1
  potential x := coulomb nuclei x + nuclearRepulsion nuclei
  Allowed := Pauli up

/-- The same particles, with a further condition on their wave function. -/
def Particles.restrict {N : ℕ} (S : Particles N) (P : ((Fin N → Space) → ℝ) → Prop) : Particles N :=
  { S with Allowed := fun ψ => S.Allowed ψ ∧ P ψ }

/-- The same particles, with `V` added to their potential energy. -/
def Particles.perturb {N : ℕ} (S : Particles N) (V : (Fin N → Space) → ℝ) : Particles N :=
  { S with potential := fun x => S.potential x + V x }

/-- The energy levels, by the min-max principle. They are counted from 0, with multiplicity. -/
noncomputable def Particles.level {N : ℕ} (S : Particles N) (k : ℕ) : ℝ :=
  sInf {E | ∃ ψ : Fin (k + 1) → (Fin N → Space) → ℝ, ∀ c : Fin (k + 1) → ℝ, ∑ a, c a ^ 2 = 1 →
    S.IsState (∑ a, c a • ψ a) ∧ S.energy (∑ a, c a • ψ a) ≤ E}

noncomputable def mean {N : ℕ} (f ψ : (Fin N → Space) → ℝ) : ℝ :=
  ∫ x, f x * ψ x ^ 2

/-- The value of `A` in the ground state, or its least value if there are several: the lower limit of
`A ψ` as the energy of `ψ` tends to the lowest. -/
noncomputable def Particles.groundValue {N : ℕ} (S : Particles N) (A : ((Fin N → Space) → ℝ) → ℝ) : ℝ :=
  sSup {a | ∃ ε > 0, ∀ ψ, S.IsState ψ → S.energy ψ ≤ S.groundEnergy + ε → a ≤ A ψ}

noncomputable def gradientEnergy (φ : Space → ℝ) : ℝ :=
  ∫ r, ∑ k, fderiv ℝ φ r (EuclideanSpace.single k 1) ^ 2 / 2

noncomputable def selfRepulsion (ρ : Space → ℝ) : ℝ :=
  (∫ r, ∫ r', ρ r * ρ r' / ‖r - r'‖) / 2

/-- The classical Coulomb energy of the nuclei and of electrons with the density `ρ`. -/
noncomputable def electrostatic (nuclei : List (ℝ × Space)) (ρ : Space → ℝ) : ℝ :=
  nuclearRepulsion nuclei + selfRepulsion ρ - ∫ r, (nuclei.map fun n => n.1 / ‖r - n.2‖).sum * ρ r

def AreOrbitals {n : ℕ} (φ : Fin n → Space → ℝ) : Prop :=
  (∀ i, ContDiff ℝ (⊤ : ℕ∞) (φ i) ∧ HasCompactSupport (φ i)) ∧
    ∀ i j, ∫ r, φ i r * φ j r = if i = j then 1 else 0

/-- The kinetic and exchange energy of the electrons of one spin. -/
noncomputable def oneSpin {n : ℕ} (φ : Fin n → Space → ℝ) : ℝ :=
  (∑ i, gradientEnergy (φ i)) - ∑ i, ∑ j, selfRepulsion (φ i * φ j)

/-- The energy of the Slater determinant with the spin-up orbitals `α` and the spin-down orbitals `β`. -/
noncomputable def hartreeFock {n m : ℕ} (nuclei : List (ℝ × Space)) (α : Fin n → Space → ℝ)
    (β : Fin m → Space → ℝ) : ℝ :=
  oneSpin α + oneSpin β + electrostatic nuclei fun r => (∑ i, α i r ^ 2) + ∑ i, β i r ^ 2

noncomputable def nuclei : List (ℝ × Space) :=
  [(5, !₂[0, 0, 1.523]), (4, !₂[0, 0, -1.904])]

noncomputable def quantity : ℝ :=
  sInf {E | ∃ φ : Fin 4 → Space → ℝ, AreOrbitals φ ∧ E = hartreeFock nuclei φ φ} -
    (molecule 8 4 nuclei).groundEnergy

def Claim (bound : ℝ) : Prop :=
  bound ≤ quantity
```

## Numerical facts

These assertions were checked in ball arithmetic. The proof assumes them, as the proposition `Facts` about exact real numbers, with their definitions in the namespace `Numerics`. A body of `...` stands for an array in the certificate.

```python
# Left out here: 91 repetitive lines, which define qm_gauss_derivative, qm_gauss_coefficient, qm_boys_down, qm_hermite_coulomb, qm_expansion, qm_product, qm_overlap, qm_slopes, qm_triple, qm_cell, qm_below_gaussian, qm_below_shell and more.

def bt(p: Nat) -> Nat: ...
def bn(p: Nat) -> Nat: ...
def gs(g: Nat) -> Nat: ...
def gl(g: Nat) -> Nat: ...
def dsh() -> Nat: ...
def dpr() -> Nat: ...
NS = dsh()
NP = dpr()
def cz(c: Nat) -> Real:
    return 1.523 if c==0 else -1.904 if c==1 else -0.19
@table(NS)
def sA(s: Nat) -> Real:
    return abs(sa(s)) if sa(s)!=0 else 1
@table(NS)
def sZ(s: Nat) -> Real:
    return cz(sc(s))
def mty(y: Nat) -> Nat:
    return (y+1)//2 if y<11 else (y-10)//2+2
def hh(y: Nat, i: Nat) -> Real:
    return choose((y+1)//2,i)*(-1)**(((y+1)//2-i)//2) if i<=(y+1)//2 and ((y+1)//2-i)%2==(y-1)%2 else 0
@table(22,8)
def hc(y: Nat, i: Nat) -> Real:
    return hh(y,i) if y<11 else hh(y-11,i)+(hh(y-11,i-2) if 2<=i else 0)
@table(8,8,17)
def e0(i: Nat, j: Nat, t: Nat) -> Real:
    return 0 if i+j<t else (0 if t==0 else e0(i-1,j,t-1))+(t+1)*e0(i-1,j,t+1) if i>0 else (0 if t==0 else e0(i,j-1,t-1))+(t+1)*e0(i,j-1,t+1) if j>0 else 1
@table(22,22,15,15)
def nxy(y: Nat, z: Nat, t: Nat, u: Nat) -> Real:
    return sum(hc(y,i)*hc(z,j)*e0(i,j,t)*e0(mty(y)-i,mty(z)-j,u) for i in range(mty(y)+1) for j in range(mty(z)+1))
@table(22)
def c0(t: Nat) -> Real:
    return qm_gauss_derivative(t,1,0)
@table(NS,NS)
def pC(s: Nat, r: Nat) -> Real:
    return (sA(s)*sZ(s)+sA(r)*sZ(r))/(sA(s)+sA(r))
@table(NS,NS,44)
def pH(s: Nat, r: Nat, k: Nat) -> Real:
    return sqrt(1/(2*(sA(s)+sA(r))))**k
@table(NS,NS,4)
def pU(s: Nat, r: Nat, k: Nat) -> Real:
    return 1/(2*(sA(s)+sA(r))) if k==0 else sA(r)*(sZ(r)-sZ(s))/(sA(s)+sA(r)) if k==1 else sA(s)*(sZ(s)-sZ(r))/(sA(s)+sA(r)) if k==2 else exp(-(sA(s)*sA(r)/(sA(s)+sA(r)))*(sZ(s)-sZ(r))**2)
@table(NS,NS,8,8,16)
def ez(s: Nat, r: Nat, i: Nat, j: Nat, t: Nat) -> Real:
    return 0 if i+j<t else (0 if t==0 else pU(s,r,0)*ez(s,r,i-1,j,t-1))+pU(s,r,1)*ez(s,r,i-1,j,t)+(t+1)*ez(s,r,i-1,j,t+1) if i>0 else (0 if t==0 else pU(s,r,0)*ez(s,r,i,j-1,t-1))+pU(s,r,2)*ez(s,r,i,j-1,t)+(t+1)*ez(s,r,i,j-1,t+1) if j>0 else pU(s,r,3)
@table(22,22,30)
def cf1(y: Nat, z: Nat, d: Nat) -> Real:
    return sum(nxy(y,z,t,u)*(c0(t)*c0(u)) if t+u==d else 0 for t in range(mty(y)+mty(z)+1) for u in range(mty(y)+mty(z)+1))
def rg(p: Real, P: Real, a: Real, C: Real, k: Nat, v: Nat) -> Real:
    w = sqrt(pi/(p+a))
    al = p*a/(p+a)
    return w**3*(al**k*qm_gauss_derivative(v,al,P-C)*exp(-al*(P-C)**2))

def dn(l: Nat) -> Nat: ...
def dc(l: Nat, k: Nat) -> Real: ...
def da(l: Nat, k: Nat) -> Real: ...
def par(i: Nat) -> Real: ...
def kw(k: Nat) -> Real: ...
def ks(k: Nat, c: Nat) -> Real: ...
def kq(c: Nat) -> Real: ...
def mesh(i: Nat) -> Real: ...
def kS(k: Nat, c: Nat) -> Real:
    return abs(ks(k,c))+0.000001
# lists: 0 K, 1 and 2 its mean field, 3 U*W, 4 chi^2*Lo, 5 chi^2, 6 U, 7 W, 8 Lo
def rn(l: Nat) -> Nat:
    return 2 if l<3 else dn(6)*dn(7) if l==3 else 3*dn(8) if l==4 else 3 if l==5 else dn(l)
def xc(k: Nat) -> Real:
    return 4 if k==0 else -4 if k==1 else 1
def xa(k: Nat) -> Real:
    return (k+2)*abs(par(0))
def rc(l: Nat, k: Nat) -> Real:
    return abs(kw(k))/sqrt(kS(k,2)+kS(k,2))**3 if l==0 else abs(kw(k))*kq(l-1)/sqrt(kS(k,2)+kS(k,l-1))**3 if l<3 else dc(6,k//dn(7))*dc(7,k%dn(7)) if l==3 else xc(k//dn(8))*dc(8,k%dn(8)) if l==4 else xc(k) if l==5 else dc(l,k)
def ra(l: Nat, k: Nat) -> Real:
    return 1/(kS(k,2)+kS(k,2)) if l==0 else 1/(kS(k,2)+kS(k,l-1)) if l<3 else abs(da(6,k//dn(7)))+abs(da(7,k%dn(7))) if l==3 else xa(k//dn(8))+abs(da(8,k%dn(8))) if l==4 else xa(k) if l==5 else abs(da(l,k))
def rb(w: Real, l: Nat, r: Real, R: Real, k: Nat) -> Real:
    return 0 if w==0 else sum((w*rc(l,j) if k==0 else 0) if ra(l,j)==0 else qm_below_gaussian(w*rc(l,j),ra(l,j),10,r,R,k) for j in range(rn(l)))
def rP(y: Real, z: Real, w: Real, l: Nat, x: Real, m: Nat, v: Real, n: Nat, u: Real, o: Nat, r: Real, R: Real, k: Nat) -> Real:
    return qm_below_poles(y,z,10,r,R,k)+rb(w,l,r,R,k)+rb(x,m,r,R,k)+rb(v,n,r,R,k)+rb(u,o,r,R,k)
NM = dim(0)+1
def msh(i: Nat) -> Real:
    return 0 if i==0 or i==NM else mesh(i)
def chk(i: Nat, y: Real, z: Real, w: Real, l: Nat, x: Real, m: Nat, v: Real, n: Nat, u: Real, o: Nat) -> Real:
    return rP(y,z,w,l,x,m,v,n,u,o,msh(i),msh(i+1),0)+sum(min(0,rP(y,z,w,l,x,m,v,n,u,o,msh(i),msh(i+1),k+1)) for k in range(10))
# potential j is made of the lists 12+3j+c around the centres c
@table(6)
def tn(j: Nat) -> Nat:
    return rn(12+3*j)+rn(13+3*j)+rn(14+3*j)
def tl(j: Nat, k: Nat) -> Nat:
    return 0 if k<rn(12+3*j) else 1 if k<rn(12+3*j)+rn(13+3*j) else 2
def tk(j: Nat, k: Nat) -> Nat:
    return k if k<rn(12+3*j) else k-rn(12+3*j) if k<rn(12+3*j)+rn(13+3*j) else k-(rn(12+3*j)+rn(13+3*j))
@table(6,160)
def tc(j: Nat, k: Nat) -> Real:
    return rc(12+3*j+tl(j,k),tk(j,k))
@table(6,160)
def ta(j: Nat, k: Nat) -> Real:
    return ra(12+3*j+tl(j,k),tk(j,k))
@table(6,160)
def tz(j: Nat, k: Nat) -> Real:
    return cz(tl(j,k))
@table(6,160,160)
def qc(j: Nat, k: Nat, l: Nat) -> Real:
    return (1 if l==k else 2)*tc(j,l)*(1 if ta(j,k)+ta(j,l)==0 else exp(-(ta(j,k)*ta(j,l)/(ta(j,k)+ta(j,l)))*(tz(j,k)-tz(j,l))**2))
@table(6,160,160)
def qz(j: Nat, k: Nat, l: Nat) -> Real:
    return 0 if ta(j,k)+ta(j,l)==0 else (ta(j,k)*tz(j,k)+ta(j,l)*tz(j,l))/(ta(j,k)+ta(j,l))
def lm(o: Nat, s: Nat) -> Nat: ...
# operator 0 is 1, operator j<6 is potential j, operator 6+j its square
def gdi(n: Nat, t: Nat, b: Real, x: Real, u: Real, w: Real) -> Real:
    return u if n==0 else gdi(n-1,t+1,b,x,b*(x*u+t*w),u)
def rq(p: Real, P: Real, a: Real, C: Real, k: Nat, v: Nat) -> Real:
    i = 1/(p+a)
    al = p*a*i
    x = P-C
    z = al*x
    w = pi*i
    e = w*sqrt(w)*exp(-(z*x))
    f = e if k==0 else e*al**k
    return f if v==0 else f*gdi(v-1,1,-2*al,x,-2*z,1)
def r1F(o: Nat, s: Nat, r: Nat, k: Nat, v: Nat) -> Real:
    p = sA(s)+sA(r)
    return rq(p,pC(s,r),0,0,k,v) if o==0 else sum(tc(o,i)*rq(p,pC(s,r),ta(o,i),tz(o,i),k,v) for i in range(tn(o))) if o<6 else sum(tc(o-6,i)*sum(qc(o-6,i,l)*rq(p,pC(s,r),ta(o-6,i)+ta(o-6,l),qz(o-6,i,l),k,v) for l in range(i+1)) for i in range(tn(o-6)))
def want(o: Nat, s: Nat, r: Nat, k: Nat, v: Nat) -> Nat:
    return 1 if o>0 and k<7 and v<13 and r<=s and lm(o,s)>0 and lm(o,r)>0 and 2*k+v+2<=lm(o,s)+lm(o,r) else 0
@table(11,NS*(NS+1)//2,7,13)
def r1T(o: Nat, w: Nat, k: Nat, v: Nat) -> Real:
    s = sum(1 if (i+1)*(i+2)//2<=w else 0 for i in range(NS))
    r = w-s*(s+1)//2
    return r1F(o,s,r,k,v) if want(o,s,r,k,v)==1 else 0
def r1G(o: Nat, s: Nat, r: Nat, k: Nat, v: Nat) -> Real:
    return r1T(o,s*(s+1)//2+r,k,v) if want(o,s,r,k,v)==1 and sum(1 if (i+1)*(i+2)//2<=s*(s+1)//2+r else 0 for i in range(NS))==s else r1F(o,s,r,k,v)
def r1(o: Nat, s: Nat, r: Nat, k: Nat, v: Nat) -> Real:
    return r1G(o,s,r,k,v) if r<=s else r1G(o,r,s,k,v)
def i1(o: Nat, s: Nat, y: Nat, n: Nat, r: Nat, z: Nat, m: Nat) -> Real:
    return sum(0 if cf1(y,z,d)==0 else cf1(y,z,d)*(pH(s,r,mty(y)+mty(z)+d)*sum(ez(s,r,n,m,v)*r1(o,s,r,d//2,v) for v in range(n+m+1))) for d in range(2*(mty(y)+mty(z))+1))
def k1(o: Nat, s: Nat, y: Nat, n: Nat, r: Nat, z: Nat, m: Nat) -> Real:
    return sA(s)*(2*mty(y)+2*n+3)*i1(o,s,y,n,r,z,m)-2*sA(s)**2*(i1(o,s,y+11,n,r,z,m)+i1(o,s,y,n+2,r,z,m))-n*(real(n)-1)/2*i1(o,s,y,n-2,r,z,m)
def k2(s: Nat, y: Nat, n: Nat, r: Nat, z: Nat, m: Nat) -> Real:
    return sA(s)*(2*mty(y)+2*n+3)*k1(0,r,z,m,s,y,n)-2*sA(s)**2*(k1(0,r,z,m,s,y+11,n)+k1(0,r,z,m,s,y,n+2))-n*(real(n)-1)/2*k1(0,r,z,m,s,y,n-2)
def pI(o: Nat, p: Nat, q: Nat) -> Real:
    return i1(o,bs(p),bt(p)%11,bn(p),bs(q),bt(q)%11,bn(q))
def pK(o: Nat, p: Nat, q: Nat) -> Real:
    return k1(o,bs(p),bt(p)%11,bn(p),bs(q),bt(q)%11,bn(q))
def pmF(o: Nat, p: Nat, q: Nat) -> Real:
    return pI(0,p,q) if o==0 else pK(0,p,q)+pI(o,p,q) if o<6 else k2(bs(p),bt(p)%11,bn(p),bs(q),bt(q)%11,bn(q))+pK(o-6,p,q)+pK(o-6,q,p)+pI(o,p,q)
def fc(a: Nat, i: Nat) -> Real: ...
def fg(a: Nat) -> Nat: ...
@table(11,NP,NP)
def pmT(o: Nat, p: Nat, q: Nat) -> Real:
    return pmF(o,p,q) if lm(o,bs(p))>0 and lm(o,bs(q))>0 else 0
def pm(o: Nat, p: Nat, q: Nat) -> Real:
    return pmT(o,p,q) if lm(o,bs(p))>0 and lm(o,bs(q))>0 else pmF(o,p,q)
@table(11,NP,55)
def nzr(o: Nat, p: Nat, g: Nat) -> Nat:
    return sum(0 if bt(p)!=bt(gs(g)+k) and lm(o,bs(p))>0 and lm(o,bs(gs(g)+k))>0 and pm(o,p,gs(g)+k)==0 else 1 for k in range(gl(g)))
def fm(o: Nat, a: Nat, b: Nat) -> Real:
    return sum(0 if nzr(o,gs(fg(a))+i,fg(b))==0 else fc(a,i)*sum(pm(o,gs(fg(a))+i,gs(fg(b))+k)*fc(b,k) for k in range(gl(fg(b)))) for i in range(gl(fg(a))))

@table(11,11,11,11,21,21)
def cf2(y: Nat, z: Nat, w: Nat, x: Nat, d: Nat, e: Nat) -> Real:
    return sum(nxy(y,z,t,u)*sum(nxy(w,x,a,b)*((-1)**(a+b)*(c0(t+a)*c0(u+b))) if a+b==e else 0 for a in range(mty(w)+mty(x)+1) for b in range(mty(w)+mty(x)+1)) if t+u==d else 0 for t in range(mty(y)+mty(z)+1) for u in range(mty(y)+mty(z)+1))
@table(11,11,11,11)
def okt(y: Nat, z: Nat, w: Nat, x: Nat) -> Nat:
    return sum(0 if cf2(y,z,w,x,d,e)==0 else 1 for d in range(2*(mty(y)+mty(z))+1) for e in range(2*(mty(w)+mty(x))+1))
@table(11,11,11,11,21)
def okd(y: Nat, z: Nat, w: Nat, x: Nat, d: Nat) -> Nat:
    return sum(0 if cf2(y,z,w,x,d,e)==0 else 1 for e in range(2*(mty(w)+mty(x))+1))
# Index bookkeeping of the packed tables. The proof uses none of it: each lookup checks its key.
def pcl(e: Nat, k: Nat, a: Nat, b: Nat) -> Nat: ...
def ppo(e: Nat, k: Nat, a: Nat, b: Nat) -> Nat: ...
def psz(e: Nat, k: Nat, c: Nat) -> Nat: ...
def pst(e: Nat, k: Nat, c: Nat) -> Nat: ...
def pls(e: Nat, k: Nat, i: Nat) -> Nat: ...
def sof(e: Nat, t: Nat, c: Nat) -> Nat: ...
def ka(t: Nat) -> Nat:
    return 0 if t<3 else 2
def kb(t: Nat) -> Nat:
    return 0 if t==0 else 1 if t==1 or t==3 else 2
def srch(e: Nat, t: Nat, w: Nat, lo: Nat, n: Nat) -> Nat:
    return lo if n==0 else srch(e,t,w,lo+2**(n-1) if sof(e,t,lo+2**(n-1))<=w else lo,n-1)
def edec(e: Nat, t: Nat, w: Nat) -> Nat:
    c = srch(e,t,w,0,13)
    i = w-sof(e,t,c)
    n = psz(e,kb(t),c%49)
    return pls(e,ka(t),pst(e,ka(t),c//49)+i//n)*16777216+pls(e,kb(t),pst(e,kb(t),c%49)+i%n)
def eidx(e: Nat, t: Nat, a: Nat, b: Nat, c: Nat, d: Nat) -> Nat:
    return sof(e,t,pcl(e,ka(t),a,b)*49+pcl(e,kb(t),c,d))+ppo(e,ka(t),a,b)*psz(e,kb(t),pcl(e,kb(t),c,d))+ppo(e,kb(t),c,d)
def eso(e: Nat) -> Nat: ...
def esn(e: Nat) -> Nat: ...
def esl(s: Nat) -> Nat: ...
def yy(p: Nat) -> Nat:
    return bt(p)%11
def rB(e: Nat, a: Nat, b: Nat, c: Nat, d: Nat, k: Nat) -> Real:
    p = sA(a)+sA(b)
    q = sA(c)+sA(d)
    al = p*q/(p+q)
    return sqrt(pi/(p+q))**3*(sum(rc(6,i)*rg(al,pC(a,b),ra(6,i),pC(c,d),k,0) for i in range(rn(6))) if e==0 else 2*pi/al*(al**k*boys(k,al*(pC(a,b)-pC(c,d))**2)))
def r2F(e: Nat, a: Nat, b: Nat, c: Nat, d: Nat, k: Nat, v: Nat) -> Real:
    return sum(qm_gauss_coefficient(v,i,pC(a,b)-pC(c,d))*((-2)**i*rB(e,a,b,c,d,k+i)) for i in range(v+1))

def cC(g: Nat, i: Nat, p: Nat) -> Real: ...
def oty(a: Nat) -> Nat: ...
def ops(a: Nat) -> Nat: ...
def cnum(g: Nat) -> Nat: ...
def hsh(p: Nat) -> Nat: ...
def dorb(k: Nat, I: Nat) -> Nat: ...
def dco(I: Nat) -> Real: ...
MC = dim(3)
ND = dim(4)
def cgr(g: Nat) -> Nat:
    return dim(5)+g
@table(7,dim(6),dim(6))
def gW(g: Nat, i: Nat, j: Nat) -> Real:
    return sum(cC(g,j,p)*sum(pm(0,gs(cgr(g))+p,gs(cgr(g))+q)*cC(g,i,q) for q in range(gl(cgr(g)))) for p in range(gl(cgr(g))))-sum(gW(g,k,j)*gW(g,k,i)/gW(g,k,k) for k in range(i)) if i<=j and j<cnum(g) else 0
@table(7,dim(6),dim(7))
def gU(g: Nat, i: Nat, p: Nat) -> Real:
    return (cC(g,i,p)-sum(gW(g,k,i)/sqrt(gW(g,k,k))*gU(g,k,p) for k in range(i)))/sqrt(gW(g,i,i))
@table(MC)
def og1(a: Nat) -> Nat:
    return cgr(oty(a))
@table(MC,dim(7))
def oc1(a: Nat, i: Nat) -> Real:
    return gU(oty(a),ops(a),i)
def cm(o: Nat, a: Nat, b: Nat) -> Real:
    return sum(oc1(a,i)*sum(pm(o,gs(og1(a))+i,gs(og1(b))+k)*oc1(b,k) for k in range(gl(og1(b)))) for i in range(gl(og1(a))))
@table(MC,MC)
def hC(a: Nat, b: Nat) -> Real:
    return cm(5,a,b)
assert all(ops(a)<cnum(oty(a)) and all(0<gW(oty(a),i,i) for i in range(cnum(oty(a)))) and all(yy(gs(og1(a))+i)==og1(a)%11 for i in range(gl(og1(a)))) for a in range(MC))
assert all(a==b or (oty(a)==oty(b) and ops(a)!=ops(b)) or cm(0,a,b)==0 for a in range(MC) for b in range(MC))
@table(ND,2*MC)
def occ(I: Nat, p: Nat) -> Nat:
    return sum(1 if dorb(k,I)*2+k//4==p else 0 for k in range(8))
@table(ND,2*MC+1)
def blw(I: Nat, p: Nat) -> Nat:
    return sum(1 if occ(I,q)==1 else 0 for q in range(p))
@table(ND)
def code(I: Nat) -> Nat:
    return sum(hsh(p) if occ(I,p)==1 else 0 for p in range(2*MC))
def bsr(w: Nat, lo: Nat, n: Nat) -> Nat:
    return lo if n==0 else bsr(w,lo+2**(n-1) if lo+2**(n-1)<ND and code(lo+2**(n-1))<=w else lo,n-1)
@table(4194305)
def bkt(h: Nat) -> Nat:
    return bsr(h*274877906944,0,20)
def scan(w: Nat, I: Nat, n: Nat) -> Nat:
    return ND if n==0 else I if code(I)==w else scan(w,I+1,n-1)
def slot(w: Nat) -> Nat:
    return ND if w%32!=4 or w//256%2!=0 or w//274877906944>=4194304 else 0 if w==code(0) else scan(w,bkt(w//274877906944)+1,bkt(w//274877906944+1)-bkt(w//274877906944))
assert all(slot(code(I))==I and sum(1 if occ(I,p)==1 and p%2==0 else 0 for p in range(2*MC))==4 and sum(1 if occ(I,p)==1 and p%2==1 else 0 for p in range(2*MC))==4 for I in range(ND))
def sgn(I: Nat, p: Nat) -> Real:
    return (-1)**blw(I,p)
def mis(I: Nat, p: Nat, r: Nat, J: Nat, q: Nat, s: Nat) -> Nat:
    return sum(0 if (1 if occ(I,t)==1 and t!=p and t!=r else 0)==(1 if occ(J,t)==1 and t!=q and t!=s else 0) else 1 for t in range(2*MC))
def am1(I: Nat, p: Nat, J: Nat, q: Nat) -> Real:
    return dco(J)*(sgn(I,p)*sgn(J,q)) if occ(J,q)==1 and mis(I,p,p,J,q,q)==0 else 0
def am2(I: Nat, p: Nat, r: Nat, J: Nat, q: Nat, s: Nat) -> Real:
    return dco(J)*((sgn(I,p)*sgn(I,r))*(sgn(J,q)*sgn(J,s))) if occ(J,q)==1 and occ(J,s)==1 and mis(I,p,r,J,q,s)==0 else 0
def hits(w: Nat, q: Nat) -> Nat:
    return sum(1 if slot(w+hsh(s))<ND else 0 for s in range(q))
def ciA(z: Nat) -> Real:
    @table(esn(1),esn(1),esn(1),esn(1),13)
    def bT1(a: Nat, b: Nat, c: Nat, d: Nat, k: Nat) -> Real:
        return rB(1,eso(1)+a,eso(1)+b,eso(1)+c,eso(1)+d,k)
    @table(esn(1),esn(1),esn(1),esn(1),7,13)
    def rT1(a: Nat, b: Nat, c: Nat, d: Nat, k: Nat, v: Nat) -> Real:
        return sum(qm_gauss_coefficient(v,i,pC(eso(1)+a,eso(1)+b)-pC(eso(1)+c,eso(1)+d))*((-2)**i*bT1(a,b,c,d,k+i)) for i in range(v+1)) if 2*k+v<=esl(eso(1)+a)+esl(eso(1)+b)+esl(eso(1)+c)+esl(eso(1)+d) else 0
    def rG1(a: Nat, b: Nat, c: Nat, d: Nat, k: Nat, v: Nat) -> Real:
        return rT1(a-eso(1),b-eso(1),c-eso(1),d-eso(1),k,v) if eso(1)<=a and eso(1)<=b and eso(1)<=c and eso(1)<=d and 2*k+v<=esl(a)+esl(b)+esl(c)+esl(d) else r2F(1,a,b,c,d,k,v)
    def ta1F(p: Nat, q: Nat, r: Nat, s: Nat) -> Real:
        return sum(0 if okd(yy(p),yy(q),yy(r),yy(s),d)==0 else pH(bs(p),bs(q),mty(yy(p))+mty(yy(q))+d)*sum(0 if cf2(yy(p),yy(q),yy(r),yy(s),d,e)==0 else cf2(yy(p),yy(q),yy(r),yy(s),d,e)*(pH(bs(r),bs(s),mty(yy(r))+mty(yy(s))+e)*sum(ez(bs(r),bs(s),bn(r),bn(s),w)*(1 if w%2==0 else -1)*sum(ez(bs(p),bs(q),bn(p),bn(q),v)*rG1(bs(p),bs(q),bs(r),bs(s),(d+e)//2,v+w) for v in range(bn(p)+bn(q)+1)) for w in range(bn(r)+bn(s)+1))) for e in range(2*(mty(yy(r))+mty(yy(s)))+1)) for d in range(2*(mty(yy(p))+mty(yy(q)))+1))
    @table(sof(1,0,2401))
    def ta1K(w_: Nat) -> Nat:
        return edec(1,0,w_)
    @table(sof(1,0,2401))
    def ta1T(w_: Nat) -> Real:
        return ta1F(ta1K(w_)//68719476736, ta1K(w_)//16777216%4096, ta1K(w_)//4096%4096, ta1K(w_)%4096)
    def ta1(a_: Nat, b_: Nat, c_: Nat, d_: Nat) -> Real:
        w_ = eidx(1,0,a_,b_,c_,d_)
        return ta1T(w_) if ta1K(w_)//68719476736==a_ and ta1K(w_)//16777216%4096==b_ and ta1K(w_)//4096%4096==c_ and ta1K(w_)%4096==d_ else ta1F(a_,b_,c_,d_)
    def ga1(p: Nat, q: Nat, r: Nat, s: Nat) -> Real:
        return ta1(p,q,r,s) if pcl(1,0,p,q)<=pcl(1,0,r,s) else ta1(r,s,p,q)
    def tb1F(p: Nat, q: Nat, r: Nat, s: Nat) -> Real:
        return sum(oc1(s,i)*ga1(p,q,max(r,gs(og1(s))+i),min(r,gs(og1(s))+i)) for i in range(gl(og1(s))))
    @table(sof(1,1,2401))
    def tb1K(w_: Nat) -> Nat:
        return edec(1,1,w_)
    @table(sof(1,1,2401))
    def tb1T(w_: Nat) -> Real:
        return tb1F(tb1K(w_)//68719476736, tb1K(w_)//16777216%4096, tb1K(w_)//4096%4096, tb1K(w_)%4096)
    def tb1(a_: Nat, b_: Nat, c_: Nat, d_: Nat) -> Real:
        w_ = eidx(1,1,a_,b_,c_,d_)
        return tb1T(w_) if tb1K(w_)//68719476736==a_ and tb1K(w_)//16777216%4096==b_ and tb1K(w_)//4096%4096==c_ and tb1K(w_)%4096==d_ else tb1F(a_,b_,c_,d_)
    def tc1F(p: Nat, q: Nat, r: Nat, s: Nat) -> Real:
        return sum(oc1(r,i)*tb1(p,q,gs(og1(r))+i,s) for i in range(gl(og1(r))))
    @table(sof(1,2,2401))
    def tc1K(w_: Nat) -> Nat:
        return edec(1,2,w_)
    @table(sof(1,2,2401))
    def tc1T(w_: Nat) -> Real:
        return tc1F(tc1K(w_)//68719476736, tc1K(w_)//16777216%4096, tc1K(w_)//4096%4096, tc1K(w_)%4096)
    def tc1(a_: Nat, b_: Nat, c_: Nat, d_: Nat) -> Real:
        w_ = eidx(1,2,a_,b_,c_,d_)
        return tc1T(w_) if tc1K(w_)//68719476736==a_ and tc1K(w_)//16777216%4096==b_ and tc1K(w_)//4096%4096==c_ and tc1K(w_)%4096==d_ else tc1F(a_,b_,c_,d_)
    def td1F(r: Nat, s: Nat, p: Nat, q: Nat) -> Real:
        return sum(oc1(q,i)*tc1(max(p,gs(og1(q))+i),min(p,gs(og1(q))+i),r,s) for i in range(gl(og1(q))))
    @table(sof(1,3,2401))
    def td1K(w_: Nat) -> Nat:
        return edec(1,3,w_)
    @table(sof(1,3,2401))
    def td1T(w_: Nat) -> Real:
        return td1F(td1K(w_)//68719476736, td1K(w_)//16777216%4096, td1K(w_)//4096%4096, td1K(w_)%4096)
    def td1(a_: Nat, b_: Nat, c_: Nat, d_: Nat) -> Real:
        w_ = eidx(1,3,a_,b_,c_,d_)
        return td1T(w_) if td1K(w_)//68719476736==a_ and td1K(w_)//16777216%4096==b_ and td1K(w_)//4096%4096==c_ and td1K(w_)%4096==d_ else td1F(a_,b_,c_,d_)
    def te1F(r: Nat, s: Nat, p: Nat, q: Nat) -> Real:
        return sum(oc1(p,i)*td1(r,s,gs(og1(p))+i,q) for i in range(gl(og1(p))))
    @table(sof(1,4,2401))
    def te1K(w_: Nat) -> Nat:
        return edec(1,4,w_)
    @table(sof(1,4,2401))
    def te1T(w_: Nat) -> Real:
        return te1F(te1K(w_)//68719476736, te1K(w_)//16777216%4096, te1K(w_)//4096%4096, te1K(w_)%4096)
    def te1(a_: Nat, b_: Nat, c_: Nat, d_: Nat) -> Real:
        w_ = eidx(1,4,a_,b_,c_,d_)
        return te1T(w_) if te1K(w_)//68719476736==a_ and te1K(w_)//16777216%4096==b_ and te1K(w_)//4096%4096==c_ and te1K(w_)%4096==d_ else te1F(a_,b_,c_,d_)
    def eri1(p: Nat, q: Nat, r: Nat, s: Nat) -> Real:
        return 0 if okt(og1(p)%11,og1(q)%11,og1(r)%11,og1(s)%11)==0 else te1(max(r,s),min(r,s),max(p,q),min(p,q)) if pcl(1,2,max(p,q),min(p,q))<=pcl(1,2,max(r,s),min(r,s)) else te1(max(p,q),min(p,q),max(r,s),min(r,s))
    def gg(p: Nat, q: Nat, r: Nat, s: Nat) -> Real:
        return eri1(p//2,q//2,r//2,s//2) if p%2==q%2 and r%2==s%2 else 0
    def t2(I: Nat, p: Nat, r: Nat, q: Nat, s: Nat, J: Nat) -> Real:
        return (gg(p,q,r,s)-gg(p,s,r,q))*am2(I,p,r,J,q,s) if J<ND else 0
    def t1(I: Nat, p: Nat, q: Nat, J: Nat) -> Real:
        return (hC(p//2,q//2) if p%2==q%2 else 0)*am1(I,p,J,q) if J<ND else 0
    return max(show(sum(dco(I)*sum(sum(t1(I,p,q,slot(code(I)-hsh(p)+hsh(q))) for q in range(2*MC))+sum(sum(sum(t2(I,p,r,q,s,slot(code(I)-hsh(p)-hsh(r)+hsh(q)+hsh(s))) for s in range(q)) if hits(code(I)-hsh(p)-hsh(r)+hsh(q),q)!=0 else 0 for q in range(2*MC)) if occ(I,r)==1 else 0 for r in range(p)) if occ(I,p)==1 else 0 for p in range(2*MC)) for I in range(ND)))-par(1)*sum(dco(I)**2 for I in range(ND)),show(2*sum(hC(a,a) for a in range(4))+sum(2*eri1(a,a,b,b)-eri1(a,b,a,b) for a in range(4) for b in range(4)))-par(2))
assert 4<=MC and ciA(0)<0
assert all(0<=chk(i,0,5-real(c),1,27+c,0,0,0,0,0,0) for c in range(2) for i in range(NM)) and rn(29)==0

def gam(j: Nat, a: Nat, b: Nat) -> Real: ...
def zz(j: Nat, a: Nat, b: Nat) -> Real: ...
def fo(i: Nat) -> Nat: ...
M = dim(2)
# functions: 0..181 the finite ranks of the two atoms, 182.. the orbitals, fo(j).. the trial functions of stage j
def AG(j: Nat) -> Nat:
    return 0 if j==1 else 91
def aH(j: Nat, a: Nat, b: Nat) -> Real:
    return -fm(j,fo(j)+a,fo(j)+b)-(1 if a==b else 0)
def aR(j: Nat, a: Nat, b: Nat) -> Real:
    return (1 if a==b else 0)-200*(fm(j+6,fo(j)+a,fo(j)+b)-fm(j,fo(j)+a,AG(j)+b)-fm(j,fo(j)+b,AG(j)+a)+fm(0,AG(j)+a,AG(j)+b))
assert psd(91,lambda a,b: aH(1,a,b)) and psd(91,lambda a,b: aR(1,a,b))
assert psd(91,lambda a,b: aH(2,a,b)) and psd(91,lambda a,b: aR(2,a,b))
@table(182+M,182+M)
def oS(a: Nat, b: Nat) -> Real:
    return fm(0,a,b)
@table(2,182+M,182+M)
def oX(j: Nat, a: Nat, b: Nat) -> Real:
    return fm(0,a,fo(j+3)+b)
@table(2,182+M,182+M)
def oH(j: Nat, a: Nat, b: Nat) -> Real:
    return fm(j+3,fo(j+3)+a,b)
@table(2,182+M,182+M)
def oY(j: Nat, a: Nat, b: Nat) -> Real:
    return sum(oS(a,c)*gam(j,b,c) for c in range(182+M))
def wf(c: Nat) -> Real:
    return 10/9 if c<91 else 8/9 if c<182 else 0
@table(2,182+M,182+M)
def oD(j: Nat, c: Nat, a: Nat) -> Real:
    return (1 if c==a else 0)-oX(j,c,a)
@table(2,182+M,182+M)
def oM(j: Nat, a: Nat, b: Nat) -> Real:
    return fm(j+3,fo(j+3)+a,fo(j+3)+b)+2*sum(gam(j,a,c)*oD(j,c,b) for c in range(182+M))-sum(wf(c)*(oD(j,c,a)*oD(j,c,b)) for c in range(182+M))-20*(fm(j+3+6,fo(j+3)+a,fo(j+3)+b)-2*sum(oH(j,a,c)*gam(j,b,c) for c in range(182+M))+sum(gam(j,a,c)*oY(j,c,b) for c in range(182+M)))
assert all(psd(182+M,lambda a,b: oM(j,a,b)-(0 if a<182 or b<182 else zz(j,a-182,b-182))) for j in range(2))
assert all(0<=chk(i,0,1,-1,8,0,0,0,0,0,0) for i in range(NM))
assert all(2*abs(par(0))<=chk(i,0,0,1,15+4*c,9.13,4,-9.13**2/98,5,0,0) for c in range(2) for i in range(NM))
assert rn(16)==0 and rn(17)==0 and rn(18)==0 and rn(20)==0
def bb(k: Nat, j: Nat, c: Nat) -> Real: ...
def zc(c: Nat) -> Real:
    return 5 if c==0 else 4 if c==1 else 0
assert all(bb(0,j,c)<=chk(i,0,0,1,21+3*j+c,-zc(c)/9,15+4*c,0,0,0,0) for j in range(2) for c in range(3) for i in range(NM))
assert all(0.06<=bb(0,j,0)+bb(0,j,1)+bb(0,j,2) for j in range(2))
tau = 1-72*0.0000002
assert all(bb(1,j,c)<=chk(i,zc(c)*0.0000002,-zc(c),-tau,21+3*j+c,1/(j+1) if c<2 else 0,c+1,j,9+c,0,0) for j in range(2) for c in range(3) for i in range(NM))
def lev(j: Nat) -> Real:
    return bb(1,j,0)+bb(1,j,1)+bb(1,j,2)

def og0(a: Nat) -> Nat:
    return fg(182+a)
@table(M,dim(7))
def oc0(a: Nat, i: Nat) -> Real:
    return fc(182+a,i)
@table(esn(0),esn(0),esn(0),esn(0),13)
def bT0(a: Nat, b: Nat, c: Nat, d: Nat, k: Nat) -> Real:
    return rB(0,eso(0)+a,eso(0)+b,eso(0)+c,eso(0)+d,k)
@table(esn(0),esn(0),esn(0),esn(0),7,13)
def rT0(a: Nat, b: Nat, c: Nat, d: Nat, k: Nat, v: Nat) -> Real:
    return sum(qm_gauss_coefficient(v,i,pC(eso(0)+a,eso(0)+b)-pC(eso(0)+c,eso(0)+d))*((-2)**i*bT0(a,b,c,d,k+i)) for i in range(v+1)) if 2*k+v<=esl(eso(0)+a)+esl(eso(0)+b)+esl(eso(0)+c)+esl(eso(0)+d) else 0
def rG0(a: Nat, b: Nat, c: Nat, d: Nat, k: Nat, v: Nat) -> Real:
    return rT0(a-eso(0),b-eso(0),c-eso(0),d-eso(0),k,v) if eso(0)<=a and eso(0)<=b and eso(0)<=c and eso(0)<=d and 2*k+v<=esl(a)+esl(b)+esl(c)+esl(d) else r2F(0,a,b,c,d,k,v)
def ta0F(p: Nat, q: Nat, r: Nat, s: Nat) -> Real:
    return sum(0 if okd(yy(p),yy(q),yy(r),yy(s),d)==0 else pH(bs(p),bs(q),mty(yy(p))+mty(yy(q))+d)*sum(0 if cf2(yy(p),yy(q),yy(r),yy(s),d,e)==0 else cf2(yy(p),yy(q),yy(r),yy(s),d,e)*(pH(bs(r),bs(s),mty(yy(r))+mty(yy(s))+e)*sum(ez(bs(r),bs(s),bn(r),bn(s),w)*(1 if w%2==0 else -1)*sum(ez(bs(p),bs(q),bn(p),bn(q),v)*rG0(bs(p),bs(q),bs(r),bs(s),(d+e)//2,v+w) for v in range(bn(p)+bn(q)+1)) for w in range(bn(r)+bn(s)+1))) for e in range(2*(mty(yy(r))+mty(yy(s)))+1)) for d in range(2*(mty(yy(p))+mty(yy(q)))+1))
@table(sof(0,0,2401))
def ta0K(w_: Nat) -> Nat:
    return edec(0,0,w_)
@table(sof(0,0,2401))
def ta0T(w_: Nat) -> Real:
    return ta0F(ta0K(w_)//68719476736, ta0K(w_)//16777216%4096, ta0K(w_)//4096%4096, ta0K(w_)%4096)
def ta0(a_: Nat, b_: Nat, c_: Nat, d_: Nat) -> Real:
    w_ = eidx(0,0,a_,b_,c_,d_)
    return ta0T(w_) if ta0K(w_)//68719476736==a_ and ta0K(w_)//16777216%4096==b_ and ta0K(w_)//4096%4096==c_ and ta0K(w_)%4096==d_ else ta0F(a_,b_,c_,d_)
def ga0(p: Nat, q: Nat, r: Nat, s: Nat) -> Real:
    return ta0(p,q,r,s) if pcl(0,0,p,q)<=pcl(0,0,r,s) else ta0(r,s,p,q)
def tb0F(p: Nat, q: Nat, r: Nat, s: Nat) -> Real:
    return sum(oc0(s,i)*ga0(p,q,max(r,gs(og0(s))+i),min(r,gs(og0(s))+i)) for i in range(gl(og0(s))))
@table(sof(0,1,2401))
def tb0K(w_: Nat) -> Nat:
    return edec(0,1,w_)
@table(sof(0,1,2401))
def tb0T(w_: Nat) -> Real:
    return tb0F(tb0K(w_)//68719476736, tb0K(w_)//16777216%4096, tb0K(w_)//4096%4096, tb0K(w_)%4096)
def tb0(a_: Nat, b_: Nat, c_: Nat, d_: Nat) -> Real:
    w_ = eidx(0,1,a_,b_,c_,d_)
    return tb0T(w_) if tb0K(w_)//68719476736==a_ and tb0K(w_)//16777216%4096==b_ and tb0K(w_)//4096%4096==c_ and tb0K(w_)%4096==d_ else tb0F(a_,b_,c_,d_)
def tc0F(p: Nat, q: Nat, r: Nat, s: Nat) -> Real:
    return sum(oc0(r,i)*tb0(p,q,gs(og0(r))+i,s) for i in range(gl(og0(r))))
@table(sof(0,2,2401))
def tc0K(w_: Nat) -> Nat:
    return edec(0,2,w_)
@table(sof(0,2,2401))
def tc0T(w_: Nat) -> Real:
    return tc0F(tc0K(w_)//68719476736, tc0K(w_)//16777216%4096, tc0K(w_)//4096%4096, tc0K(w_)%4096)
def tc0(a_: Nat, b_: Nat, c_: Nat, d_: Nat) -> Real:
    w_ = eidx(0,2,a_,b_,c_,d_)
    return tc0T(w_) if tc0K(w_)//68719476736==a_ and tc0K(w_)//16777216%4096==b_ and tc0K(w_)//4096%4096==c_ and tc0K(w_)%4096==d_ else tc0F(a_,b_,c_,d_)
def td0F(r: Nat, s: Nat, p: Nat, q: Nat) -> Real:
    return sum(oc0(q,i)*tc0(max(p,gs(og0(q))+i),min(p,gs(og0(q))+i),r,s) for i in range(gl(og0(q))))
@table(sof(0,3,2401))
def td0K(w_: Nat) -> Nat:
    return edec(0,3,w_)
@table(sof(0,3,2401))
def td0T(w_: Nat) -> Real:
    return td0F(td0K(w_)//68719476736, td0K(w_)//16777216%4096, td0K(w_)//4096%4096, td0K(w_)%4096)
def td0(a_: Nat, b_: Nat, c_: Nat, d_: Nat) -> Real:
    w_ = eidx(0,3,a_,b_,c_,d_)
    return td0T(w_) if td0K(w_)//68719476736==a_ and td0K(w_)//16777216%4096==b_ and td0K(w_)//4096%4096==c_ and td0K(w_)%4096==d_ else td0F(a_,b_,c_,d_)
def te0F(r: Nat, s: Nat, p: Nat, q: Nat) -> Real:
    return sum(oc0(p,i)*td0(r,s,gs(og0(p))+i,q) for i in range(gl(og0(p))))
@table(sof(0,4,2401))
def te0K(w_: Nat) -> Nat:
    return edec(0,4,w_)
@table(sof(0,4,2401))
def te0T(w_: Nat) -> Real:
    return te0F(te0K(w_)//68719476736, te0K(w_)//16777216%4096, te0K(w_)//4096%4096, te0K(w_)%4096)
def te0(a_: Nat, b_: Nat, c_: Nat, d_: Nat) -> Real:
    w_ = eidx(0,4,a_,b_,c_,d_)
    return te0T(w_) if te0K(w_)//68719476736==a_ and te0K(w_)//16777216%4096==b_ and te0K(w_)//4096%4096==c_ and te0K(w_)%4096==d_ else te0F(a_,b_,c_,d_)
def eri0(p: Nat, q: Nat, r: Nat, s: Nat) -> Real:
    return 0 if okt(og0(p)%11,og0(q)%11,og0(r)%11,og0(s)%11)==0 else te0(max(r,s),min(r,s),max(p,q),min(p,q)) if pcl(0,2,max(p,q),min(p,q))<=pcl(0,2,max(r,s),min(r,s)) else te0(max(p,q),min(p,q),max(r,s),min(r,s))
def nbl(y: Nat) -> Nat: ...
def brp(y: Nat, b: Nat) -> Nat: ...
def rsz(y: Nat, f: Nat) -> Nat: ...
def rbl(f: Nat) -> Nat: ...
def fsz(f: Nat) -> Nat: ...
def frk(f: Nat) -> Nat: ...
def fdo(f: Nat) -> Nat: ...
def fdt(w: Nat) -> Nat: ...
def fsc(f: Nat, i: Nat) -> Real: ...
def mof(t: Nat, f: Nat) -> Nat: ...
def msz(t: Nat, f: Nat) -> Nat: ...
def pn(y: Nat, p: Nat, q: Nat) -> Nat: ...
def pb(y: Nat, p: Nat, q: Nat, a: Nat) -> Nat: ...
def pp(y: Nat, p: Nat, q: Nat, a: Nat) -> Nat: ...
def pf(y: Nat, p: Nat, q: Nat, a: Nat) -> Real: ...
def fP(b: Nat, i: Nat, k: Nat) -> Nat: ...
def fQ(b: Nat, i: Nat, k: Nat) -> Nat: ...
def fV(b: Nat, i: Nat, k: Nat) -> Real: ...
def fN(b: Nat, i: Nat) -> Nat: ...
def y1(j: Nat, k: Nat, p: Nat, q: Nat) -> Real: ...
def bz(y: Nat, b: Nat) -> Nat:
    return rsz(y,brp(y,b))
def fsr(w: Nat, lo: Nat, n: Nat) -> Nat:
    return lo if n==0 else fsr(w,lo+2**(n-1) if fdo(lo+2**(n-1))<=w else lo,n-1)
@table(fdo(256))
def LT(w: Nat) -> Real:
    f = fsr(w,0,8)
    i = (w-fdo(f))//frk(f)
    x = fdt(w)+256*fdt(fdo(256)+w)+65536*fdt(2*fdo(256)+w)
    return fsc(f,i)*(real(x//2) if x%2==0 else -real(x//2+1))
def Lf(f: Nat, i: Nat, k: Nat) -> Real:
    return 0 if i<k else LT(fdo(f)+i*frk(f)+k)
def msr(t: Nat, w: Nat, lo: Nat, n: Nat) -> Nat:
    return lo if n==0 else msr(t,w,lo+2**(n-1) if mof(t,lo+2**(n-1))<=w else lo,n-1)
def mdec(t: Nat, w: Nat) -> Nat:
    f = msr(t,w,0,8)
    return (f*4096+(w-mof(t,f))//msz(t,f))*4096+(w-mof(t,f))%msz(t,f)
def gmF(z: Nat, f: Nat, i: Nat, j: Nat) -> Real:
    return sum(LT(fdo(f)+i*frk(f)+k)*LT(fdo(f)+j*frk(f)+k) for k in range(min(frk(f),j+1))) if j<=i else 0
@table(mof(0,256))
def gmK(w_: Nat) -> Nat:
    return mdec(0,w_)
@table(mof(0,256))
def gmT(w_: Nat) -> Real:
    return gmF(gmK(w_)//68719476736, gmK(w_)//16777216%4096, gmK(w_)//4096%4096, gmK(w_)%4096)
def gm(a_: Nat, b_: Nat, c_: Nat, d_: Nat) -> Real:
    w_ = mof(0,b_)+c_*msz(0,b_)+d_
    return gmT(w_) if gmK(w_)//68719476736==a_ and gmK(w_)//16777216%4096==b_ and gmK(w_)//4096%4096==c_ and gmK(w_)%4096==d_ else gmF(a_,b_,c_,d_)
def gr(f: Nat, i: Nat, j: Nat) -> Real:
    return gm(0,f,max(i,j),min(i,j)) if i<fsz(f) and j<fsz(f) else 0
def uf(b: Nat, i: Nat, c: Nat, j: Nat) -> Real:
    return sum(fV(b,i,k)*sum(eri0(fP(b,i,k),fP(c,j,l),fQ(b,i,k),fQ(c,j,l))*fV(c,j,l) for l in range(fN(c,j))) for k in range(fN(b,i)))
def umF(z: Nat, f: Nat, i: Nat, j: Nat) -> Real:
    return uf(rbl(f),i,rbl(f),j)
@table(mof(1,256))
def umT(w: Nat) -> Real:
    return umF(0,mdec(1,w)//16777216,mdec(1,w)//4096%4096,mdec(1,w)%4096)
def um(f: Nat, i: Nat, j: Nat) -> Real:
    return umT(mof(1,f)+i*msz(1,f)+j)
def ulF(z: Nat, f: Nat, l: Nat, i: Nat) -> Real:
    return sum(um(f,i,l+j)*Lf(f,l+j,l) for j in range(rsz(0,f)-l))+0.0000001*Lf(f,i,l)
@table(mof(1,256))
def ulK(w_: Nat) -> Nat:
    return mdec(1,w_)
@table(mof(1,256))
def ulT(w_: Nat) -> Real:
    return ulF(ulK(w_)//68719476736, ulK(w_)//16777216%4096, ulK(w_)//4096%4096, ulK(w_)%4096)
def ul(a_: Nat, b_: Nat, c_: Nat, d_: Nat) -> Real:
    w_ = mof(1,b_)+c_*msz(1,b_)+d_
    return ulT(w_) if ulK(w_)//68719476736==a_ and ulK(w_)//16777216%4096==b_ and ulK(w_)//4096%4096==c_ and ulK(w_)%4096==d_ else ulF(a_,b_,c_,d_)
assert all(yy(gs(og0(a))+i)==og0(a)%11 for a in range(M) for i in range(gl(og0(a))))
assert all(pb(y,p,q,a)<nbl(y) and pp(y,p,q,a)<bz(y,pb(y,p,q,a)) for y in range(2) for p in range(M) for q in range(M) for a in range(pn(y,p,q)))
assert all(brp(0,b)<dim(8) for b in range(nbl(0))) and sum(bz(0,b) for b in range(nbl(0)))<=100000
assert all(all(fP(b,i,k)<M and fQ(b,i,k)<M for k in range(fN(b,i))) and all(sum(fV(b,i,k) if fP(b,i,k)==p and fQ(b,i,k)==q else 0 for k in range(fN(b,i)))==sum(pf(0,p,q,a) if pb(0,p,q,a)==b and pp(0,p,q,a)==i else 0 for a in range(pn(0,p,q))) for p in range(M) for q in range(M)) for b in range(nbl(0)) for i in range(bz(0,b)))
assert all(abs(uf(b,i,c,j)-(um(brp(0,b),i,j) if b==c else 0))<=0.000000000001 for b in range(nbl(0)) for i in range(bz(0,b)) for c in range(nbl(0)) for j in range(bz(0,c)))
assert all(fsz(f)==rsz(0,f) and psd(frk(f),lambda k,l: (1 if k==l else 0)-sum(Lf(f,k+i,k)*ul(0,f,l,k+i) for i in range(rsz(0,f)-k))) for f in range(dim(8)))
def same(y: Nat, p: Nat, q: Nat, r: Nat, s: Nat) -> Nat:
    return sum(1 if pb(y,p,q,a)==pb(y,r,s,c) else 0 for a in range(pn(y,p,q)) for c in range(pn(y,r,s)))
def eG(y: Nat, o: Nat, p: Nat, q: Nat, r: Nat, s: Nat) -> Real:
    return 0 if same(y,p,q,r,s)==0 else sum(pf(y,p,q,a)*gr(o+brp(y,pb(y,p,q,a)),pp(y,p,q,a),pp(y,r,s,c))*pf(y,r,s,c) if pb(y,p,q,a)==pb(y,r,s,c) else 0 for a in range(pn(y,p,q)) for c in range(pn(y,r,s)))
def yQ(j: Nat, p: Nat, q: Nat, r: Nat, s: Nat) -> Real:
    return eG(0,32+96*j,p,q,r,s)
def yG(j: Nat, p: Nat, q: Nat, r: Nat, s: Nat) -> Real:
    return eG(1,64+96*j,p,q,r,s)
def yT(j: Nat, p: Nat, q: Nat, r: Nat, s: Nat) -> Real:
    return eG(1,96+96*j,p,q,r,s)
def yN(j: Nat) -> Real:
    return abs(par(3+j))
def nn(j: Nat) -> Real:
    return real(2-j)
def xr(j: Nat, p: Nat, q: Nat, r: Nat, s: Nat) -> Real:
    return (eG(0,0,p,q,r,s)+yT(j,p,r,s,q))/2-yQ(j,p,q,r,s)-yG(j,p,r,s,q)+yT(j,p,s,r,q)+(y1(j,0,p,r)-y1(j,1,p,r)-(yN(j) if p==r else 0) if q==s else 0)
def xs(j: Nat, p: Nat, q: Nat, r: Nat, s: Nat) -> Real:
    return (xr(j,p,q,r,s)+xr(j,q,p,s,r))/2 if j==0 else (xr(j,p,q,r,s)+xr(j,q,p,s,r)-xr(j,p,q,s,r)-xr(j,q,p,r,s))/4
def smF(j: Nat, f: Nat, i: Nat, k: Nat) -> Real:
    return (0.00000000000001 if i==k else 0) if j==1 and f<dim(9) else sum(fV(rbl(f),i,a)*sum(xr(j,fP(rbl(f),i,a),fQ(rbl(f),i,a),fP(rbl(f),k,c),fQ(rbl(f),k,c))*fV(rbl(f),k,c) for c in range(fN(rbl(f),k))) for a in range(fN(rbl(f),i)))
@table(2,mof(1,256))
def smT(j: Nat, w: Nat) -> Real:
    return smF(j,mdec(1,w)//16777216,mdec(1,w)//4096%4096,mdec(1,w)%4096)
def sm(j: Nat, f: Nat, i: Nat, k: Nat) -> Real:
    return smT(j,mof(1,f)+i*msz(1,f)+k)
def eS(j: Nat, p: Nat, q: Nat, r: Nat, s: Nat) -> Real:
    return 0 if same(0,p,q,r,s)==0 else sum(pf(0,p,q,a)*sm(j,brp(0,pb(0,p,q,a)),pp(0,p,q,a),pp(0,r,s,c))*pf(0,r,s,c) if pb(0,p,q,a)==pb(0,r,s,c) else 0 for a in range(pn(0,p,q)) for c in range(pn(0,r,s)))
@table(2,3)
def tr1(j: Nat, k: Nat) -> Real:
    return sum(y1(j,k,p,p) for p in range(M))
def rm(j: Nat, p: Nat, r: Nat) -> Real:
    return tau*zz(j,p,r)+y1(j,2,p,r)+nn(j)*sum(yQ(j,t,p,t,r) for t in range(M))+nn(j)*sum(yQ(j,p,t,r,t) for t in range(M))-sum(yQ(j,t,p,r,t) for t in range(M))-sum(yQ(j,p,t,t,r) for t in range(M))-sum(yG(j,p,t,r,t) for t in range(M))-(nn(j)-1/2)*sum(yT(j,p,t,r,t) for t in range(M))-(4*nn(j)-1)*(y1(j,0,p,r)-y1(j,1,p,r))+(nn(j)*tr1(j,1)+2*(4*nn(j)-1)*yN(j) if p==r else 0)
assert all(psd(rsz(0,f),lambda i,k: sm(j,f,i,k)) for j in range(2) for f in range(dim(8)))
assert all(psd(M,lambda p,q: y1(j,k,p,q)) for j in range(2) for k in range(3))
assert all(psd(M,lambda p,q: rm(j,p,q)) for j in range(2))
assert psd(M,lambda p,q: (1 if p==q else 0)-oS(182+p,182+q))
def lab(k: Nat, p: Nat) -> Nat: ...
def blb(k: Nat, y: Nat, b: Nat) -> Nat: ...
assert all((lab(k,p)+lab(k,q))%2==blb(k,y,pb(y,p,q,a)) for k in range(2) for y in range(2) for p in range(M) for q in range(M) for a in range(pn(y,p,q)))
assert all(lab(k,p)==lab(k,q) or y1(j,0,p,q)-y1(j,1,p,q)==0 for k in range(2) for j in range(2) for p in range(M) for q in range(M))
def rs(j: Nat, p: Nat, q: Nat, r: Nat, s: Nat) -> Real:
    return abs(xs(j,p,q,r,s)-eS(j,p,q,r,s)) if (lab(0,p)+lab(0,q)+lab(0,r)+lab(0,s))%2==0 and (lab(1,p)+lab(1,q)+lab(1,r)+lab(1,s))%2==0 else 0
def low(j: Nat) -> Real:
    return -nn(j)**2*sum(yQ(j,p,q,p,q) for p in range(M) for q in range(M))+nn(j)*sum(yQ(j,p,q,q,p) for p in range(M) for q in range(M))-4*nn(j)**2*tr1(j,1)-4*nn(j)*(4*nn(j)-1)*yN(j)-nn(j)*tr1(j,2)-4*show(sum(rs(j,p,q,r,s) for p in range(M) for q in range(M) for r in range(M) for s in range(M)))

assert all(-0.003<=chk(i,0,1,-1,7,-1,0,0,0,0,0) and 1<=chk(i,0,0,1,3,0,0,0,0,0,0) and 0<=chk(i,0,0,1,6,0,0,0,0,0,0) for i in range(NM))
assert all(0<ra(9+c,k) for c in range(3) for k in range(rn(9+c)))
def ker(s: Real, r: Real) -> Real:
    return exp(-r/s)/sqrt(s)**3
eK = sum(abs(kw(k))*sum(kq(a)*ker(kS(k,a)+kS(k,b),(cz(a)-cz(b))**2)*kq(b) for a in range(2) for b in range(2)) for k in range(2))
k0 = sum(abs(kw(k))*ker(kS(k,2)+kS(k,2),0) for k in range(2))
def sgv(a: Real, A: Real, b: Real, B: Real) -> Real:
    return (4*rg(a,A,b,B,1,0)-rg(a,A,b,B,0,2))/(4*pi)
eJ = sum(rc(9+c,k)*sum(rc(9+d,l)*sgv(ra(9+c,k),cz(c),ra(9+d,l),cz(d)) for d in range(3) for l in range(rn(9+d))) for c in range(3) for k in range(rn(9+c)))
def bnd(j: Nat) -> Real:
    return low(j)+4*nn(j)*lev(j)-2*nn(j)*k0-eK/(2*(real(j)+1)**2)-0.003*(2*nn(j)*(4*nn(j)-1))
assert par(5)<=show(bnd(0))
assert par(6)<=show(2*bnd(1)-eJ)

assert 0.152427<=par(6)-par(1) and par(2)-par(5)<=0.434860
```

The certificate's arrays, by value or by size: bs: 1396; bt: 1396; bn: 1396; sc: 148; sa: 148; gs: 55; gl: 55; dsh = 148; dpr = 1396; esl: 148; eso = [110, 128]; esn = [18, 20]; lm: 11 × 148; fo = [0, 277, 368, 459, 736]; fg: 1013; fc: 1013 × 266; gam: 2 × 277 × 277; zz: 2 × 95 × 95; dn = [0, 0, 0, 0, 0, 0, 31, 113, 111, 26, 26, 4, 0, 0, 0, 43, 0, 0, 0, 43, 0, 37, 37, 0, 46, 46, 5, 62, 62, 0]; da: 30 × 160; dc: 30 × 160; kw = [125.77882373436317, 860.6629658238704]; ks = [[63.499999, 63.6764695882353, 62.499999], [334.3333323333333, 334.5098029215686, 333.3333323333333]]; kq = [4.6, 3.4]; mesh: 753; bb: 2 × 2 × 3; pcl: 2 × 3 × 1396 × 1396; ppo: 2 × 3 × 1396 × 1396; psz: 2 × 3 × 49; pst: 2 × 3 × 49; sof: 2 × 5 × 8193; pls: 2 × 3 × 21321; cC: 7 × 24 × 58; oty: 72; ops: 72; cnum = [24, 14, 14, 8, 8, 2, 2]; hsh: 144; dorb: 8 × 30000; dco: 30000; fsz: 256; frk: 256; fsc: 256 × 1504; fdo: 257; fdt: 9469872; msz: 2 × 256; mof: 2 × 257; y1: 2 × 3 × 95 × 95; rbl = [0, 1, 2, 4, 6, 8, 10, 12, 14, 15, 16, 18, 20, 22, 24, 26]; nbl = [28, 14]; brp: 2 × 28; rsz: 2 × 16; pn: 2 × 95 × 95; pb: 2 × 95 × 95 × 4; pp: 2 × 95 × 95 × 4; pf: 2 × 95 × 95 × 4; fP: 28 × 752 × 4; fQ: 28 × 752 × 4; fV: 28 × 752 × 4; lab: 2 × 95; blb: 2 × 2 × 40; fN: 28 × 752; dim = [752, 0, 95, 72, 30000, 44, 24, 58, 16, 8]; par: 7.

The calls to `show` printed:

```text
[-44.66801194452455743248752 +/- 2.74e-24]
[-44.88130848211934784636013 +/- 4.09e-24]
[1.409619176109496352925473e-11 +/- 4.22e-32]
[-45.10273290961823334855995 +/- 6.04e-26]
[1.124613979749957805968283e-10 +/- 2.95e-32]
[-44.72872068320438433127040 +/- 3.73e-26]
```

## Proof

Comments that start with `-->` or `/->` are Lean's own output: what is new in the first goal and its hypotheses before the next tactic, apart from very long entries. In them, … is a subterm that hasn't changed since that goal or hypothesis was last shown.

```lean
-- Left out here: 1458 repetitive declarations (Config, unit, unitOf, …, newton_shells).
section
noncomputable section
namespace W
open QM Finset Real Numerics

macro "ndo" : tactic => `(tactic| simp only [Nat.cast_ite, Nat.cast_zero, Nat.cast_one, Nat.cast_add, Nat.cast_mul, Nat.cast_ofNat])
macro "sc1" : tactic => `(tactic| refine Finset.sum_congr rfl fun _ _ => ?_)
def ax (z : ℝ) : Space := !₂[0,0,z]
@[simp] lemma ax0 (z) : ax z 0 = 0 := rfl
@[simp] lemma ax1 (z) : ax z 1 = 0 := rfl
@[simp] lemma ax2 (z) : ax z 2 = z := rfl
lemma nsq (x : Space) : ‖x‖^2 = x 0^2+x 1^2+x 2^2 := by
  simp [EuclideanSpace.norm_sq_eq, Fin.sum_univ_three]
lemma ax_sub (a b) : ax a - ax b = ax (a-b) := by ext k; fin_cases k <;> simp
lemma ax_n (a) : ‖ax a‖^2 = a^2 := by simp [nsq]
lemma sA_pos (s) : 0 < sA s := by unfold sA; /-> ⊢ 0 < if sa s ≠ 0 then |sa s| else 1 -/ split_ifs with h <;> simp [h]
lemma sA2 (s r) : 0 < sA s + sA r := add_pos (sA_pos s) (sA_pos r)
def pr (s y n : ℕ) (x : Space) : ℝ := ∑ i ∈ range (mty y+1), hc y i * gto (sA s) (ax (sZ s)) ![i, mty y-i, n] x
@[fun_prop] lemma trial_pr (s y n) : Trial (pr s y n) := by
  have := sA_pos s; unfold pr; /-> this : 0 < sA s  ⊢ Trial fun x => ∑ i ∈ range (mty y + 1), hc y i * gto (sA s) (ax (sZ s)) ![i, mty y - i, n] x -/ fun_prop (disch := assumption)

lemma ez_eq (s r i j t) : ez s r i j t = qm_product (sA s) (sZ s) i (sA r) (sZ r) j t := by
  have : ez s r i j t = pU s r 3 * qm_expansion i j t (pU s r 0) (pU s r 1) (pU s r 2) := by
    induction i generalizing t with
    --> ⊢ ez s r 0 j t = pU s r 3 * qm_expansion 0 j t (pU s r 0) (pU s r 1) (pU s r 2)
    | zero => induction j generalizing t with
      --> ⊢ ez s r 0 0 t = pU s r 3 * qm_expansion 0 0 t (pU s r 0) (pU s r 1) (pU s r 2)
      | zero => rw [ez, qm_expansion]; simp
      --> ih : ∀ (t : ℕ), ez s r 0 j t = pU s r 3 * qm_expansion 0 j t (pU s r 0) (pU s r 1) (pU s r 2)
      --> ⊢ ez s r 0 (j + 1) t = pU s r 3 * qm_expansion 0 (j + 1) t (pU s r 0) (pU s r 1) (pU s r 2)
      | succ j ih => rw [ez, qm_expansion]; simp [ih]; split_ifs <;> ring
    --> ih : ∀ (t : ℕ), ez s r i j t = pU s r 3 * qm_expansion i j t (pU s r 0) (pU s r 1) (pU s r 2)
    --> ⊢ ez s r (i + 1) j t = pU s r 3 * qm_expansion (i + 1) j t (pU s r 0) (pU s r 1) (pU s r 2)
    | succ i ih => rw [ez, qm_expansion]; simp [ih]; split_ifs <;> ring
  rw [this]; /-> ⊢ pU s r 3 * qm_expansion i j t (pU s r 0) (pU s r 1) (pU s r 2) = qm_product (sA s) (sZ s) i (sA r) (sZ r) j t -/ rfl
lemma e0_eq (h : ℝ) (i j t) : qm_expansion i j t (h^2) 0 0 = e0 i j t * h^(i+j+t) := by
  induction i generalizing t with
  --> ⊢ qm_expansion 0 j t (h ^ 2) 0 0 = e0 0 j t * h ^ (0 + j + t)
  | zero => induction j generalizing t with
    --> ⊢ qm_expansion 0 0 t (h ^ 2) 0 0 = e0 0 0 t * h ^ (0 + 0 + t)
    | zero => rw [e0, qm_expansion]; cases t <;> simp
    --> ih : ∀ (t : ℕ), qm_expansion 0 j t (h ^ 2) 0 0 = e0 0 j t * h ^ (0 + j + t)
    --> ⊢ qm_expansion 0 (j + 1) t (h ^ 2) 0 0 = e0 0 (j + 1) t * h ^ (0 + (j + 1) + t)
    | succ j ih => rw [e0, qm_expansion]; cases t <;> simp [ih] <;> (try split_ifs) <;> first | ring1 | (left; ring1)
  --> ih : ∀ (t : ℕ), qm_expansion i j t (h ^ 2) 0 0 = e0 i j t * h ^ (i + j + t)
  --> ⊢ qm_expansion (i + 1) j t (h ^ 2) 0 0 = e0 (i + 1) j t * h ^ (i + 1 + j + t)
  | succ i ih => rw [e0, qm_expansion]; cases t <;> simp [ih] <;> (try split_ifs) <;> first | ring1 | (left; ring1)
lemma ex_eq (s r i j t) : qm_product (sA s) 0 i (sA r) 0 j t = e0 i j t * pH s r (i+j+t) := by
  have := sA2 s r
  --> this : 0 < sA s + sA r
  rw [pH, ← e0_eq, sq_sqrt (by positivity)]; /-> ⊢ qm_product (sA s) 0 i (sA r) 0 j t = qm_expansion i j t (1 / (2 * (sA s + sA r))) 0 0 -/ simp [qm_product]
lemma gd0 (a : ℝ) (t) : qm_gauss_derivative t a 0 = c0 t * a^(t/2) ∧ (t%2=1 → c0 t = 0) := by
  unfold c0
  --> ⊢ qm_gauss_derivative t a 0 = qm_gauss_derivative t 1 0 * a ^ (t / 2) ∧ (t % 2 = 1 → qm_gauss_derivative t 1 0 = 0)
  induction t using Nat.twoStepInduction with
  --> ⊢ qm_gauss_derivative 0 a 0 = qm_gauss_derivative 0 1 0 * a ^ (0 / 2) ∧ (0 % 2 = 1 → qm_gauss_derivative 0 1 0 = 0)
  | zero => unfold qm_gauss_derivative; simp
  --> ⊢ qm_gauss_derivative 1 a 0 = qm_gauss_derivative 1 1 0 * a ^ (1 / 2) ∧ (1 % 2 = 1 → qm_gauss_derivative 1 1 0 = 0)
  | one => unfold qm_gauss_derivative; simp
  | more t ih _ =>
    --> ih : qm_gauss_derivative t a 0 = qm_gauss_derivative t 1 0 * a ^ (t / 2) ∧ (t % 2 = 1 → qm_gauss_derivative t 1 0 = 0)
    --> a✝ : qm_gauss_derivative (t + 1) a 0 = qm_gauss_derivative (t + 1) 1 0 * a ^ ((t + 1) / 2) ∧ ((t + 1) % 2 = 1 → qm_gauss_derivative (t + 1) 1 0 = 0)
    --> ⊢ qm_gauss_derivative (t + 2) a 0 = qm_gauss_derivative (t + 2) 1 0 * a ^ ((t + 2) / 2) ∧ ((t + 2) % 2 = 1 → qm_gauss_derivative (t + 2) 1 0 = 0)
    rw [qm_gauss_derivative, qm_gauss_derivative.eq_1 (t+2)]
    refine ⟨by simp [ih.1]; ring, fun h => by simp [ih.2 (by omega)]⟩
lemma hg_ax (a z : ℝ) (t u v) : hermiteGauss a ![t,u,v] (ax z) =
    c0 t * c0 u * (a^((t+u)/2) * qm_gauss_derivative v a z * exp (-a*z^2)) := by
  simp [hermiteGauss, Fin.prod_univ_three, ax_n, (gd0 a _).1]
  --> ⊢ c0 t * a ^ (t / 2) * (c0 u * a ^ (u / 2)) * qm_gauss_derivative v a z * rexp (-(a * z ^ 2)) = c0 t * c0 u * (… * rexp (-(a * z ^ 2)))
  by_cases h : t%2=1
  --> h : t % 2 = 1
  · simp [(gd0 a t).2 h]
  --> h : ¬t % 2 = 1
  · rw [show (t+u)/2 = t/2+u/2 by omega]; /-> ⊢ … = c0 t * c0 u * (a ^ (t / 2 + u / 2) * qm_gauss_derivative v a z * rexp (-(a * z ^ 2))) -/ ring

def HG (p P : ℝ) (t u v : ℕ) (x : Space) := hermiteGauss p ![t,u,v] (ax P - x)
lemma trial_HG {p} (h : 0<p) (P t u v) : Trial (HG p P t u v) := by unfold HG; /-> ⊢ Trial fun x => hermiteGauss p ![t, u, v] (ax P - x) -/ fun_prop (disch := assumption)
def I3 (y z n m : ℕ) := range (mty y+mty z+1) ×ˢ range (mty y+mty z+1) ×ˢ range (n+m+1)
def E3 (s y n r z m : ℕ) (i : ℕ×ℕ×ℕ) := nxy y z i.1 i.2.1 * pH s r (mty y+mty z+(i.1+i.2.1)) * ez s r n m i.2.2
lemma pr_mul (s y n r z m x) : pr s y n x * pr r z m x =
    ∑ i ∈ I3 y z n m, E3 s y n r z m i * HG (sA s+sA r) (pC s r) i.1 i.2.1 i.2.2 x := by
  have hP : productCentre (sA s) (ax (sZ s)) (sA r) (ax (sZ r)) = ax (pC s r) := by
    ext k; /-> k : Fin 3  ⊢ (productCentre (sA s) (ax (sZ s)) (sA r) (ax (sZ r))).ofLp k = (ax (pC s r)).ofLp k -/ fin_cases k <;> simp [productCentre, pC]
  have ex (i j) (h : i+j ≤ mty y+mty z) (F : ℕ → ℝ) : ∑ t ∈ range (i+j+1), qm_product (sA s) 0 i (sA r) 0 j t * F t
      = ∑ t ∈ range (mty y+mty z+1), qm_product (sA s) 0 i (sA r) 0 j t * F t :=
    sum_subset (range_mono (by omega)) fun t _ h => by rw [qm_product_eq_zero (by simpa using h), zero_mul]
  rw [pr, pr, sum_mul_sum]
  --> ⊢ ∑ i ∈ range (mty y + 1), ∑ j ∈ range (mty z + 1), hc y i * gto (sA s) (ax (sZ s)) ![i, mty y - i, n] x * (hc z j * gto (sA r) (ax (sZ r)) ![j, mty z - j, m] x) = …
  simp only [E3, nxy, sum_mul]
  --> ⊢ … = ∑ x_1 ∈ I3 y z n m, ∑ x_2 ∈ range (mty y + 1), ∑ i ∈ range (mty z + 1), hc y x_2 * hc z i * e0 x_2 i x_1.1 * e0 (mty y - x_2) (mty z - i) x_1.2.1 * pH s r (mty y + mty z + (x_1.1 + x_1.2.1)) * ez s r n m x_1.2.2 * HG (sA s + sA r) (pC s r) x_1.1 x_1.2.1 x_1.2.2 x
  rw [sum_comm (s := I3 y z n m)]; refine sum_congr rfl fun i hi => ?_
  --> i : ℕ;  hi : i ∈ range (mty y + 1)
  --> ⊢ … = ∑ x_1 ∈ I3 y z n m, ∑ i_1 ∈ range (mty z + 1), hc y i * hc z i_1 * e0 i i_1 x_1.1 * e0 (mty y - i) (mty z - i_1) x_1.2.1 * … * ez s r n m x_1.2.2 * …
  rw [sum_comm]; refine sum_congr rfl fun j hj => ?_
  --> j : ℕ;  hj : j ∈ range (mty z + 1)
  --> ⊢ … = ∑ x_1 ∈ I3 y z n m, hc y i * hc z j * e0 i j x_1.1 * e0 (mty y - i) (mty z - j) x_1.2.1 * … * ez s r n m x_1.2.2 * …
  rw [mem_range] at hi hj
  --> hi : i < mty y + 1;  hj : j < mty z + 1
  rw [mul_mul_mul_comm, gto_mul (sA2 s r), hermiteSum, hP]
  simp only [Matrix.cons_val, ax0, ax1, ax2, I3, sum_product]
  rw [ex _ _ (by omega), mul_sum]; refine sum_congr rfl fun t _ => ?_
  --> t : ℕ;  x✝ : t ∈ range (mty y + mty z + 1)  ⊢ (long)
  rw [ex _ _ (by omega)]; simp only [mul_sum]; refine sum_congr rfl fun u _ => ?_
  --> u : ℕ;  x✝ : u ∈ range (mty y + mty z + 1)  ⊢ (long)
  sc1
  --> x✝ : x✝¹ ∈ range (n + m + 1)
  --> ⊢ hc y i * hc z j * (qm_product (sA s) 0 i (sA r) 0 j t * (qm_product (sA s) 0 (mty y - i) (sA r) 0 (mty z - j) u * (qm_product (sA s) (sZ s) n (sA r) (sZ r) m x✝¹ * hermiteGauss (sA s + sA r) ![t, u, x✝¹] (ax (pC s r) - x)))) = hc y i * hc z j * e0 i j t * e0 (mty y - i) (mty z - j) u * pH s r (mty y + mty z + (t + u)) * ez s r n m x✝¹ * HG (sA s + sA r) (pC s r) t u x✝¹ x
  rw [show mty y+mty z+(t+u) = (i+j+t)+(mty y-i+(mty z-j)+u) by omega]
  --> ⊢ … = … * pH s r (i + j + t + (mty y - i + (mty z - j) + u)) * ez s r n m x✝¹ * HG (sA s + sA r) (pC s r) t u x✝¹ x
  simp only [ex_eq, ez_eq, pH, HG, pow_add]; ring

lemma regroup (D : ℕ) (f : ℕ → ℕ → ℝ) (g : ℕ → ℝ) :
    ∑ d ∈ range (2*D+1), (∑ t ∈ range (D+1), ∑ u ∈ range (D+1), if t+u=d then f t u else 0) * g d =
    ∑ t ∈ range (D+1), ∑ u ∈ range (D+1), f t u * g (t+u) := by
  simp only [sum_mul]; rw [sum_comm]; refine sum_congr rfl fun t ht => ?_
  --> t : ℕ;  ht : t ∈ range (D + 1)
  --> ⊢ ∑ x ∈ range (2 * D + 1), ∑ i ∈ range (D + 1), (if t + i = x then f t i else 0) * g x = …
  rw [sum_comm]; refine sum_congr rfl fun u hu => ?_
  --> u : ℕ;  hu : u ∈ range (D + 1)
  --> ⊢ ∑ x ∈ range (2 * D + 1), (if t + u = x then f t u else 0) * g x = f t u * g (t + u)
  simp only [ite_mul, zero_mul]; rw [sum_ite_eq, if_pos]; /-> ⊢ t + u ∈ range (2 * D + 1) -/ grind
lemma skip0 (a b : ℝ) : (if a = 0 then 0 else a*b) = a*b := by split_ifs <;> simp [*]

def Ax (V : Space → ℝ) (p P : ℝ) (R : ℕ → ℕ → ℝ) : Prop :=
  Weight V ∧ ∀ t u v, ∫ x, V x * HG p P t u v x = c0 t * c0 u * R ((t+u)/2) v
def ga (a C : ℝ) (x : Space) := exp (-a*‖x-ax C‖^2)
lemma temp_ga {a} (h : 0≤a) (C) : Tempered (ga a C) :=
  Tempered.exp (by fun_prop) 0 fun x => by nlinarith [sq_nonneg ‖x-ax C‖]
lemma Ax.ga {p a} (hp : 0<p) (ha : 0≤a) (P C) : Ax (ga a C) p P (rg p P a C) :=
  ⟨by have := temp_ga ha C; fun_prop, fun t u v => by
    --> ⊢ ∫ (x : Space), W.ga a C x * HG p P t u v x = c0 t * c0 u * rg p P a C ((t + u) / 2) v
    simp only [W.ga, HG, rg]; rw [hermiteGauss_gaussian hp ha, ax_sub, hg_ax]; /-> ⊢ √(π / (p + a)) ^ 3 * (c0 t * c0 u * ((p * a / (p + a)) ^ ((t + u) / 2) * qm_gauss_derivative v (p * a / (p + a)) (P - C) * rexp (-(p * a / (p + a)) * (P - C) ^ 2))) = c0 t * c0 u * (√(π / (p + a)) ^ 3 * ((p * a / (p + a)) ^ ((t + u) / 2) * qm_gauss_derivative v (p * a / (p + a)) (P - C) * rexp (-(p * a / (p + a)) * (P - C) ^ 2))) -/ ring⟩
lemma Ax.sum {p P} (hp : 0<p) {n} {V : ℕ → Space → ℝ} {R : ℕ → ℕ → ℕ → ℝ} (c : ℕ → ℝ) (h : ∀ i, Ax (V i) p P (R i)) :
    Ax (fun x => ∑ i ∈ range n, c i * V i x) p P fun k v => ∑ i ∈ range n, c i * R i k v := by
  have := fun i => (h i).1
  --> this : ∀ (i : ℕ), Weight (V i)
  refine ⟨by fun_prop, fun t u v => ?_⟩
  --> t u v : ℕ
  --> ⊢ ∫ (x : Space), … x * HG p P t u v x = c0 t * c0 u * (fun k v => ∑ i ∈ range n, c i * R i k v) ((t + u) / 2) v
  have := trial_HG hp P t u v
  --> this : Trial (HG p P t u v)
  simp only [sum_mul, mul_assoc, mul_sum]; rw [integral_finsetSum _ fun _ _ => by fun_prop]
  --> ⊢ ∑ i ∈ range n, ∫ (a : Space), c i * (V i a * HG p P t u v a) = ∑ x ∈ range n, c0 t * (c0 u * (c x * R x ((t + u) / 2) v))
  sc1; rw [integral_const_mul, (h _).2]; /-> x✝ : x✝¹ ∈ range n  ⊢ c x✝¹ * (c0 t * c0 u * R x✝¹ ((t + u) / 2) v) = c0 t * (c0 u * (c x✝¹ * R x✝¹ ((t + u) / 2) v)) -/ ring
lemma Ax.int {V R s r} (h : Ax V (sA s+sA r) (pC s r) R) (y n z m) : ∫ x, V x * (pr s y n x * pr r z m x) =
    ∑ d ∈ range (2*(mty y+mty z)+1), cf1 y z d * (pH s r (mty y+mty z+d) * ∑ v ∈ range (n+m+1), ez s r n m v * R (d/2) v) := by
  have := h.1; have := trial_HG (sA2 s r) (pC s r)
  --> this✝ : Weight V;  this : ∀ (t u v : ℕ), Trial (HG (sA s + sA r) (pC s r) t u v)
  simp only [cf1]; rw [regroup]
  --> ⊢ … = ∑ t ∈ range (mty y + mty z + 1), ∑ u ∈ range (mty y + mty z + 1), nxy y z t u * (c0 t * c0 u) * (pH s r (mty y + mty z + (t + u)) * ∑ v ∈ range (n + m + 1), ez s r n m v * R ((t + u) / 2) v)
  simp only [pr_mul, mul_sum, mul_left_comm (V _)]
  --> ⊢ ∫ (x : Space), ∑ x_1 ∈ I3 y z n m, E3 s y n r z m x_1 * (V x * HG (sA s + sA r) (pC s r) x_1.1 x_1.2.1 x_1.2.2 x) = ∑ x ∈ range (mty y + mty z + 1), ∑ x_1 ∈ range (mty y + mty z + 1), ∑ i ∈ range (n + m + 1), nxy y z x x_1 * (c0 x * c0 x_1) * (pH s r (mty y + mty z + (x + x_1)) * (ez s r n m i * R ((x + x_1) / 2) i))
  rw [integral_finsetSum _ fun _ _ => by fun_prop]
  --> ⊢ ∑ i ∈ I3 y z n m, ∫ (a : Space), E3 s y n r z m i * (V a * HG (sA s + sA r) (pC s r) i.1 i.2.1 i.2.2 a) = …
  simp only [integral_const_mul, h.2, I3, sum_product, E3]
  --> ⊢ ∑ x ∈ range (mty y + mty z + 1), ∑ x_1 ∈ range (mty y + mty z + 1), ∑ x_2 ∈ range (n + m + 1), nxy y z x x_1 * pH s r (mty y + mty z + (x + x_1)) * ez s r n m x_2 * (c0 x * c0 x_1 * R ((x + x_1) / 2) x_2) = …
  sc1; sc1; sc1; /-> x✝⁴ : x✝⁵ ∈ range (mty y + mty z + 1);  x✝² : x✝³ ∈ range (mty y + mty z + 1);  x✝ : x✝¹ ∈ range (n + m + 1)  ⊢ nxy y z x✝⁵ x✝³ * pH s r (mty y + mty z + (x✝⁵ + x✝³)) * ez s r n m x✝¹ * (c0 x✝⁵ * c0 x✝³ * R ((x✝⁵ + x✝³) / 2) x✝¹) = nxy y z x✝⁵ x✝³ * (c0 x✝⁵ * c0 x✝³) * (pH s r (mty y + mty z + (x✝⁵ + x✝³)) * (ez s r n m x✝¹ * R ((x✝⁵ + x✝³) / 2) x✝¹)) -/ ring

def kin (s y n : ℕ) (x : Space) : ℝ := sA s*(2*mty y+2*n+3) * pr s y n x - 2*sA s^2 * (pr s (y+11) n x + pr s y (n+2) x)
  - n*(n-1:ℝ)/2 * pr s y (n-2) x
@[fun_prop] lemma trial_kin (s y n) : Trial (kin s y n) := by unfold kin; /-> ⊢ Trial fun x => sA s * (2 * ↑(mty y) + 2 * ↑n + 3) * pr s y n x - 2 * sA s ^ 2 * (pr s (y + 11) n x + pr s y (n + 2) x) - ↑n * (↑n - 1) / 2 * pr s y (n - 2) x -/ fun_prop
lemma kin_eq (s y n) (hy : y<11) (x) : kin s y n x =
    ∑ i ∈ range (mty y+1), hc y i * (-lap (gto (sA s) (ax (sZ s)) ![i, mty y-i, n]) x/2) := by
  have g (i j n : ℕ) : gto (sA s) (ax (sZ s)) ![i,j,n] x = x 0^i * x 1^j * ((x 2-sZ s)^n * exp (-sA s*‖x-ax (sZ s)‖^2)) := by
    simp [gto, Fin.prod_univ_three, mul_assoc]
  have u0 (i j n k : ℕ) : Function.update ![i,j,n] 0 k = ![k,j,n] := by ext t; /-> t : Fin (Nat.succ 0).succ.succ  ⊢ Function.update ![i, j, n] 0 k t = ![k, j, n] t -/ fin_cases t <;> rfl
  have u1 (i j n k : ℕ) : Function.update ![i,j,n] 1 k = ![i,k,n] := by ext t; /-> t : Fin (Nat.succ 0).succ.succ  ⊢ Function.update ![i, j, n] 1 k t = ![i, k, n] t -/ fin_cases t <;> rfl
  have u2 (i j n k : ℕ) : Function.update ![i,j,n] 2 k = ![i,j,k] := by ext t; /-> t : Fin (Nat.succ 0).succ.succ  ⊢ Function.update ![i, j, n] 2 k t = ![i, j, k] t -/ fin_cases t <;> rfl
  simp only [kin, pr, lap_gto, Fin.sum_univ_three, u0, u1, u2, g, Matrix.cons_val]
  generalize (x 2-sZ s)^n * exp _ = A; generalize (x 2-sZ s)^(n+2) * exp _ = B; generalize (x 2-sZ s)^(n-2) * exp _ = C
  --> A B C : ℝ  ⊢ (long)
  interval_cases y <;> norm_num [mty, sum_range_succ, hc, hh, Nat.choose] <;> ring
lemma form_pr {V u} (hV : Weight V) (hu : Trial u) (s y n) (hy : y<11) :
    form₁ V (pr s y n) u = ∫ x, (kin s y n x + V x * pr s y n x) * u x := by
  have := sA_pos s
  --> this : 0 < sA s
  unfold pr; rw [form₁_sum hV _ _ (fun _ _ => by fun_prop (disch := assumption)) hu]
  --> ⊢ ∑ i ∈ range (mty y + 1), hc y i * form₁ V (gto (sA s) (ax (sZ s)) ![i, mty y - i, n]) u = ∫ (x : Space), (kin s y n x + V x * ∑ i ∈ range (mty y + 1), hc y i * gto (sA s) (ax (sZ s)) ![i, mty y - i, n] x) * u x
  simp only [kin_eq _ _ _ hy, mul_sum, ← sum_add_distrib, sum_mul]
  --> ⊢ … = ∫ (x : Space), ∑ i ∈ range (mty y + 1), (hc y i * (-lap (gto (sA s) (ax (sZ s)) ![i, mty y - i, n]) x / 2) + V x * (hc y i * …)) * u x
  rw [integral_finsetSum _ fun _ _ => by fun_prop (disch := assumption)]
  --> ⊢ … = ∑ i ∈ range (mty y + 1), ∫ (a : Space), (hc y i * (-lap … a / 2) + V a * (hc y i * gto (sA s) (ax (sZ s)) ![i, mty y - i, n] a)) * u a
  sc1
  --> x✝ : x✝¹ ∈ range (mty y + 1)
  --> ⊢ hc y x✝¹ * form₁ V (gto (sA s) (ax (sZ s)) ![x✝¹, mty y - x✝¹, n]) u = ∫ (a : Space), (hc y x✝¹ * (-lap (gto (sA s) (ax (sZ s)) ![x✝¹, mty y - x✝¹, n]) a / 2) + V a * (hc y x✝¹ * gto (sA s) (ax (sZ s)) ![x✝¹, mty y - x✝¹, n] a)) * u a
  rw [green₁ [] hV (by fun_prop (disch := assumption)) hu ?_ (fun _ _ => by unfold gto; simp only [nsq]; fun_prop) (fun x _ => rfl), ← integral_const_mul]
  --> ⊢ ∫ (a : Space), hc y x✝¹ * ((… / 2 + V a * …) * u a) = ∫ (a : Space), (hc y x✝¹ * (-lap (gto (sA s) (ax (sZ s)) ![x✝¹, mty y - x✝¹, n]) a / 2) + V a * (hc y x✝¹ * gto (sA s) (ax (sZ s)) ![x✝¹, mty y - x✝¹, n] a)) * u a
  · congr 1; ext x; /-> x : Space  ⊢ hc y x✝¹ * ((-lap … x / 2 + V x * gto (sA s) (ax (sZ s)) ![x✝¹, mty y - x✝¹, n] x) * u x) = (hc y x✝¹ * (-lap … x / 2) + V x * (hc y x✝¹ * gto (sA s) (ax (sZ s)) ![x✝¹, mty y - x✝¹, n] x)) * u x -/ ring
  --> ⊢ Weight fun x => -lap … x / 2 + V x * gto (sA s) (ax (sZ s)) ![x✝¹, mty y - x✝¹, n] x
  · fun_prop (disch := assumption)

def bf (p : ℕ) := pr (bs p) (bt p % 11) (bn p)
@[fun_prop] lemma trial_bf (p) : Trial (bf p) := trial_pr _ _ _
def fn (g : ℕ) (c : ℕ → ℝ) (x : Space) := ∑ i ∈ range (gl g), c i * bf (gs g+i) x
@[fun_prop] lemma trial_fn (g c) : Trial (fn g c) := by unfold fn; /-> ⊢ Trial fun x => ∑ i ∈ range (gl g), c i * bf (gs g + i) x -/ fun_prop
end W
end
end

-- Module Rad
section
noncomputable section
namespace W
open QM Finset Real Numerics
def rad (l : ℕ) (r : ℝ) := ∑ k ∈ range (rn l), rc l k * exp (-ra l k * r^2)
lemma kS_pos (k c) : 0 < kS k c := by unfold kS; /-> ⊢ 0 < |ks k c| + 1e-6 -/ positivity
lemma ra_nn (l k) : 0 ≤ ra l k := by
  have := kS_pos k 2; have := kS_pos k (l-1); unfold ra xa; /-> this✝ : 0 < kS k 2;  this : 0 < kS k (l - 1)  ⊢ 0 ≤ if l = 0 then 1 / (kS k 2 + kS k 2) else if l < 3 then 1 / (kS k 2 + kS k (l - 1)) else if l = 3 then |da 6 (k / dn 7)| + |da 7 (k % dn 7)| else if l = 4 then ↑(k / dn 8 + 2) * |par 0| + |da 8 (k % dn 8)| else if l = 5 then ↑(k + 2) * |par 0| else |da l k| -/ split_ifs <;> positivity
lemma rb_min (w l) : Minorant (msh 0) 10 (fun x => w * rad l x) (rb w l) := by
  by_cases h : w = 0
  --> h : w = 0
  · intro r R x; /-> r R x : ℝ  ⊢ 0 ≤ msh 0 → msh 0 ≤ r → 0 < x → r ≤ x → (r < R → x ≤ R) → ∑ k ∈ range (10 + 1), rb w l r R k * (if r < R then (x ^ 2 - r ^ 2) / (R ^ 2 - r ^ 2) else 0) ^ k ≤ (fun x => w * rad l x) x -/ simp [rb, h]
  --> h : ¬w = 0
  · unfold rb; simp only [h, if_false, rad, mul_sum, ← mul_assoc]
    --> ⊢ Minorant (msh 0) 10 (fun x => ∑ x_1 ∈ range (rn l), w * rc l x_1 * rexp (-ra l x_1 * x ^ 2)) fun r R k => ∑ j ∈ range (rn l), if ra l j = 0 then if k = 0 then w * rc l j else 0 else qm_below_gaussian (w * rc l j) (ra l j) 10 r R k
    refine Minorant.sum fun j _ => ?_
    --> j : ℕ;  x✝ : j < rn l
    --> ⊢ Minorant (msh 0) 10 (fun x => w * rc l j * rexp (-ra l j * x ^ 2)) fun r R k => …
    by_cases z : ra l j = 0
    --> z : ra l j = 0
    · intro r R x; /-> r R x : ℝ  ⊢ 0 ≤ msh 0 → msh 0 ≤ r → 0 < x → r ≤ x → (r < R → x ≤ R) → ∑ k ∈ range (10 + 1), (fun r R k => …) r R k * (if r < R then (x ^ 2 - r ^ 2) / (R ^ 2 - r ^ 2) else 0) ^ k ≤ (fun x => w * rc l j * rexp (-ra l j * x ^ 2)) x -/ simp [z]
    --> z : ¬ra l j = 0
    · simp only [z, if_false]; /-> ⊢ Minorant (msh 0) 10 … fun r R k => … -/ exact minorant_gaussian _ (ra_nn l j)
lemma chk_le {B y z w x v u : ℝ} {l m n o : ℕ} (h : ∀ i < NM, B ≤ chk i y z w l x m v n u o) (hy : 0<y ∨ y=0 ∧ 0≤z) {r : ℝ} (hr : 0<r) :
    B ≤ y/r^2+z/r+w*rad l r+x*rad m r+v*rad n r+u*rad o r :=
  Minorant.le (g := msh) (f := fun r => y/r^2+z/r+w*rad l r+x*rad m r+v*rad n r+u*rad o r) (((((minorant_poles y z hy).add (rb_min w l)).add (rb_min x m)).add (rb_min v n)).add (rb_min u o)) h
    (by simp [NM]) (by simp [msh]) hr (by simp [msh, hr.le]) (by simp [msh])
lemma rad3 (r) : rad 3 r = rad 6 r * rad 7 r := by
  rw [rad, rad, rad, sum_mul_sum, ← sum_range_div_mod]; simp [rn]; sc1
  --> x✝¹ : ℕ;  x✝ : x✝¹ ∈ range (dn 6 * dn 7)
  --> ⊢ rc 3 x✝¹ * rexp (-(ra 3 x✝¹ * r ^ 2)) = rc 6 (x✝¹ / dn 7) * rexp (-(ra 6 (x✝¹ / dn 7) * r ^ 2)) * (rc 7 (x✝¹ % dn 7) * rexp (-(ra 7 (x✝¹ % dn 7) * r ^ 2)))
  simp [rc, ra, add_mul, exp_add]; /-> ⊢ dc 6 (x✝¹ / dn 7) * dc 7 (x✝¹ % dn 7) * (rexp (-(|da 7 (x✝¹ % dn 7)| * r ^ 2)) * rexp (-(|da 6 (x✝¹ / dn 7)| * r ^ 2))) = dc 6 (x✝¹ / dn 7) * rexp (-(|da 6 (x✝¹ / dn 7)| * r ^ 2)) * (dc 7 (x✝¹ % dn 7) * rexp (-(|da 7 (x✝¹ % dn 7)| * r ^ 2))) -/ ring
lemma rad4 (r) : rad 4 r = rad 5 r * rad 8 r := …  -- left out, as it's much like another proof
def rd (l c : ℕ) (x : Space) := rad l ‖x-ax (cz c)‖
@[fun_prop] lemma temp_rad {E} [NormedAddCommGroup E] [NormedSpace ℝ E] (l) {f : E → ℝ} (h : Tempered f) : Tempered fun x => rad l (f x) := by
  have this (k : ℕ) : Tempered fun x => exp (-ra l k * f x^2) :=
    Tempered.exp (by fun_prop) 0 fun x => by nlinarith [sq_nonneg (f x), ra_nn l k]
  obtain ⟨g, hg⟩ : ∃ g : ℕ → E → ℝ, ∀ k x, exp (-ra l k * f x^2) = g k x := ⟨_, fun _ _ => rfl⟩
  simp only [rad, hg] at this ⊢; /-> this : ∀ (k : ℕ), Tempered fun x => g k x  ⊢ Tempered fun x => ∑ x_1 ∈ range (rn l), rc l x_1 * g x_1 x -/ fun_prop
@[fun_prop] lemma temp_rd (l c) : Tempered (rd l c) := temp_rad l (by fun_prop)
def pot (j : ℕ) (x : Space) := rd (12+3*j) 0 x + rd (13+3*j) 1 x + rd (14+3*j) 2 x
@[fun_prop] lemma temp_pot (j) : Tempered (pot j) := by unfold pot; /-> ⊢ Tempered fun x => rd (12 + 3 * j) 0 x + rd (13 + 3 * j) 1 x + rd (14 + 3 * j) 2 x -/ fun_prop
lemma pot_eq (j x) : pot j x = ∑ k ∈ range (tn j), tc j k * ga (ta j k) (tz j k) x := by
  rw [tn, sum_range_add, sum_range_add, pot]; unfold rd rad
  refine congrArg₂ (·+·) (congrArg₂ (·+·) ?_ ?_) ?_ <;> refine sum_congr rfl fun k hk => ?_ <;> rw [mem_range] at hk <;>
    simp [tc, ta, tz, tl, tk, ga, hk, show 12+3*j+1=13+3*j by omega, show 12+3*j+2=14+3*j by omega, show ∀ a b c : ℕ, ¬ a+b+c<a by omega]
lemma ga_mul {a b} (ha : 0≤a) (hb : 0≤b) (A B x) : ga a A x * ga b B x =
    (if a+b=0 then 1 else exp (-(a*b/(a+b))*(A-B)^2)) * ga (a+b) (if a+b=0 then 0 else (a*A+b*B)/(a+b)) x := by
  split_ifs with h
  --> h : a + b = 0  ⊢ ga a A x * ga b B x = 1 * ga (a + b) 0 x
  · simp [ga, show a=0 by linarith, show b=0 by linarith]
  --> h : ¬a + b = 0
  --> ⊢ ga a A x * ga b B x = rexp (-(a * b / (a + b)) * (A - B) ^ 2) * ga (a + b) ((a * A + b * B) / (a + b)) x
  · simp only [ga, ← exp_add, nsq]; congr 1; simp; field_simp; /-> ⊢ (-(a * (x.ofLp 0 ^ 2 + x.ofLp 1 ^ 2 + (x.ofLp 2 - A) ^ 2)) + -(b * (x.ofLp 0 ^ 2 + x.ofLp 1 ^ 2 + (x.ofLp 2 - B) ^ 2))) * (a + b) ^ 2 = -(a * b * (a + b) * (A - B) ^ 2) + (-b + -a) * ((x.ofLp 0 ^ 2 + x.ofLp 1 ^ 2) * (a + b) ^ 2 + (x.ofLp 2 * (a + b) - (a * A + b * B)) ^ 2) -/ ring
lemma pot_sq (j x) : pot j x^2 = ∑ k ∈ range (tn j), tc j k * ∑ l ∈ range (k+1), qc j k l * ga (ta j k+ta j l) (qz j k l) x := by
  have this (k l) : qc j k l * ga (ta j k+ta j l) (qz j k l) x = (if l=k then 1 else 2) * ga (ta j k) (tz j k) x * (tc j l * ga (ta j l) (tz j l) x) := by
    have := ga_mul (a := ta j k) (b := ta j l) (ra_nn _ _) (ra_nn _ _) (tz j k) (tz j l) x
    --> this : ga (ta j k) (tz j k) x * ga (ta j l) (tz j l) x = (if ta j k + ta j l = 0 then 1 else rexp (-(ta j k * ta j l / (ta j k + ta j l)) * (tz j k - tz j l) ^ 2)) * ga (ta j k + ta j l) (if ta j k + ta j l = 0 then 0 else (ta j k * tz j k + ta j l * tz j l) / (ta j k + ta j l)) x
    rw [qc, qz, mul_assoc, ← this]; push_cast; /-> ⊢ (if l = k then 1 else 2) * tc j l * (ga (ta j k) (tz j k) x * ga (ta j l) (tz j l) x) = … -/ ring
  simp only [pot_eq, this]
  --> ⊢ (∑ k ∈ range (tn j), tc j k * ga (ta j k) (tz j k) x) ^ 2 = ∑ x_1 ∈ range (tn j), tc j x_1 * ∑ x_2 ∈ range (x_1 + 1), (if x_2 = x_1 then 1 else 2) * ga (ta j x_1) (tz j x_1) x * (tc j x_2 * ga (ta j x_2) (tz j x_2) x)
  induction tn j with
  --> ⊢ (∑ k ∈ range 0, tc j k * ga (ta j k) (tz j k) x) ^ 2 = ∑ x_1 ∈ range 0, …
  | zero => simp
  | succ n ih =>
    --> n : ℕ
    --> ih : (∑ k ∈ range n, tc j k * ga (ta j k) (tz j k) x) ^ 2 = ∑ x_1 ∈ range n, tc j x_1 * ∑ x_2 ∈ range (x_1 + 1), (if x_2 = x_1 then 1 else 2) * ga (ta j x_1) (tz j x_1) x * (tc j x_2 * ga (ta j x_2) (tz j x_2) x)
    --> ⊢ (∑ k ∈ range (n + 1), tc j k * ga (ta j k) (tz j k) x) ^ 2 = ∑ x_1 ∈ range (n + 1), …
    rw [sum_range_succ, sum_range_succ, ← ih, sum_range_succ]
    --> ⊢ (∑ x_1 ∈ range n, tc j x_1 * ga (ta j x_1) (tz j x_1) x + tc j n * ga (ta j n) (tz j n) x) ^ 2 = (∑ k ∈ range n, tc j k * ga (ta j k) (tz j k) x) ^ 2 + tc j n * (∑ x_1 ∈ range n, (if x_1 = n then 1 else 2) * ga (ta j n) (tz j n) x * (tc j x_1 * ga (ta j x_1) (tz j x_1) x) + (if n = n then 1 else 2) * ga (ta j n) (tz j n) x * (tc j n * ga (ta j n) (tz j n) x))
    conv_rhs => arg 2; rw [sum_congr rfl fun l hl => by rw [if_neg (mem_range.1 hl).ne], ← mul_sum]
    --> ⊢ … = … + tc j n * (2 * ga (ta j n) (tz j n) x * ∑ i ∈ range n, tc j i * ga (ta j i) (tz j i) x + …)
    simp; /-> ⊢ … = (∑ x_1 ∈ range n, tc j x_1 * ga (ta j x_1) (tz j x_1) x) ^ 2 + tc j n * (2 * ga (ta j n) (tz j n) x * ∑ x_1 ∈ range n, tc j x_1 * ga (ta j x_1) (tz j x_1) x + ga (ta j n) (tz j n) x * (tc j n * ga (ta j n) (tz j n) x)) -/ ring
def opf (o : ℕ) (x : Space) := if o=0 then 1 else if o<6 then pot o x else pot (o-6) x^2
@[fun_prop] lemma temp_opf (o) : Tempered (opf o) := by unfold opf; /-> ⊢ Tempered fun x => if o = 0 then 1 else if o < 6 then pot o x else pot (o - 6) x ^ 2 -/ split_ifs <;> fun_prop
lemma r1_eq (o s r k v) : r1 o s r k v = r1F o s r k v := by
  have this (s r) : r1G o s r k v = r1F o s r k v := by
    unfold r1G; split
    --> h✝ : want o s r k v = 1 ∧ (∑ i ∈ range NS, if (i + 1) * (i + 2) / 2 ≤ s * (s + 1) / 2 + r then 1 else 0) = s
    --> ⊢ r1T o (s * (s + 1) / 2 + r) k v = r1F o s r k v
    next h => simp only [r1T, h.2, Nat.add_sub_cancel_left, h.1, if_true]
    --> h✝ : ¬(want o s r k v = 1 ∧ (∑ i ∈ range NS, if (i + 1) * (i + 2) / 2 ≤ s * (s + 1) / 2 + r then 1 else 0) = s)
    --> ⊢ r1F o s r k v = r1F o s r k v
    rfl
  simp only [r1, this]; split; /-> h✝ : r ≤ s  ⊢ r1F o s r k v = r1F o s r k v -/ rfl
  --> h✝ : ¬r ≤ s  ⊢ r1F o r s k v = r1F o s r k v
  simp only [r1F, pC, add_comm (sA r), add_comm (sA r * _)]
lemma rq_eq : rq = rg := by
  ext p P a C k v
  --> p P a C : ℝ;  k v : ℕ  ⊢ rq p P a C k v = rg p P a C k v
  have g (α x : ℝ) (n t) : gdi n (t+1) (-2*α) x (qm_gauss_derivative (t+1) α x) (qm_gauss_derivative t α x) = qm_gauss_derivative (t+1+n) α x := by
    induction n generalizing t with
    --> ⊢ gdi 0 (t + 1) (-2 * α) x (qm_gauss_derivative (t + 1) α x) (qm_gauss_derivative t α x) = qm_gauss_derivative (t + 1 + 0) α x
    | zero => rw [gdi]; /-> ⊢ (if 0 = 0 then qm_gauss_derivative (t + 1) α x else gdi (0 - 1) (t + 1 + 1) (-2 * α) x (-2 * α * (x * qm_gauss_derivative (t + 1) α x + ↑(t + 1) * qm_gauss_derivative t α x)) (qm_gauss_derivative (t + 1) α x)) = qm_gauss_derivative (t + 1 + 0) α x -/ simp
    --> ih : ∀ (t : ℕ), gdi n (t + 1) (-2 * α) x (qm_gauss_derivative (t + 1) α x) (qm_gauss_derivative t α x) = qm_gauss_derivative (t + 1 + n) α x
    --> ⊢ gdi (n + 1) (t + 1) (-2 * α) x (qm_gauss_derivative (t + 1) α x) (qm_gauss_derivative t α x) = qm_gauss_derivative (t + 1 + (n + 1)) α x
    | succ n ih => rw [gdi, show t+1+(n+1) = t+1+1+n by omega, ← ih, qm_gauss_derivative.eq_1 (t+1+1)]; simp
  have z (α x) : qm_gauss_derivative 0 α x = 1 := by rw [qm_gauss_derivative]; /-> ⊢ (if 0 = 0 then 1 else -2 * α * if 0 = 1 then x else x * qm_gauss_derivative (0 - 1) α x + ↑(0 - 1) * qm_gauss_derivative (0 - 2) α x) = 1 -/ simp
  have o (α x) : qm_gauss_derivative 1 α x = -2*(α*x) := by rw [qm_gauss_derivative]; simp; /-> ⊢ 2 * α * x = 2 * (α * x) -/ ring
  have s (w : ℝ) : √w^3 = w*√w := by
    rcases le_total 0 w with h | h
    --> h : 0 ≤ w
    · rw [pow_succ, sq_sqrt h]
    --> h : w ≤ 0
    · simp [sqrt_eq_zero_of_nonpos h]
  have g := fun α x n => g α x n 0
  --> g : ∀ (α x : ℝ) (n : ℕ), gdi n (0 + 1) (-2 * α) x (qm_gauss_derivative (0 + 1) α x) (qm_gauss_derivative 0 α x) = qm_gauss_derivative (0 + 1 + n) α x
  simp only [zero_add, z, o] at g
  --> g : ∀ (α x : ℝ) (n : ℕ), gdi n 1 (-2 * α) x (-2 * (α * x)) 1 = qm_gauss_derivative (1 + n) α x
  simp only [rq, rg, mul_one_div, s, g]
  generalize p*a/(p+a) = α; generalize P-C = x
  --> α x : ℝ
  --> ⊢ (if v = 0 then if k = 0 then π / (p + a) * √(π / (p + a)) * rexp (-(α * x * x)) else π / (p + a) * √(π / (p + a)) * rexp (-(α * x * x)) * α ^ k else (if k = 0 then π / (p + a) * √(π / (p + a)) * rexp (-(α * x * x)) else π / (p + a) * √(π / (p + a)) * rexp (-(α * x * x)) * α ^ k) * qm_gauss_derivative (1 + (v - 1)) α x) = π / (p + a) * √(π / (p + a)) * (α ^ k * qm_gauss_derivative v α x * rexp (-α * x ^ 2))
  rw [show -(α*x*x) = -α*x^2 by ring]
  --> ⊢ (if v = 0 then if k = 0 then π / (p + a) * √(π / (p + a)) * rexp (-α * x ^ 2) else π / (p + a) * √(π / (p + a)) * rexp (-α * x ^ 2) * α ^ k else (if k = 0 then π / (p + a) * √(π / (p + a)) * rexp (-α * x ^ 2) else π / (p + a) * √(π / (p + a)) * rexp (-α * x ^ 2) * α ^ k) * …) = …
  rcases v with _ | v <;> by_cases h : k=0 <;> simp only [h, z, if_true, if_false, Nat.succ_ne_zero, Nat.add_sub_cancel, add_comm 1] <;> ring
lemma i1_eq (o s y n r z m) : i1 o s y n r z m = ∫ x, opf o x * (pr s y n x * pr r z m x) := by
  have hp := sA2 s r
  --> hp : 0 < sA s + sA r
  have : Ax (opf o) (sA s+sA r) (pC s r) (r1F o s r) := by
    unfold opf r1F; rw [rq_eq]; split_ifs
    --> h✝ : o = 0
    --> ⊢ Ax (fun x => 1) (sA s + sA r) (pC s r) fun k v => have p := sA s + sA r; rg p (pC s r) 0 0 k v
    · convert Ax.ga hp le_rfl (pC s r) 0; /-> x✝ : Space  ⊢ 1 = ga 0 0 x✝ -/ simp [ga]
    --> h✝¹ : ¬o = 0;  h✝ : o < 6
    --> ⊢ Ax (fun x => pot o x) (sA s + sA r) (pC s r) fun k v => have p := sA s + sA r; ∑ i ∈ range (tn o), tc o i * rg p (pC s r) (ta o i) (tz o i) k v
    · simp only [pot_eq]; /-> ⊢ Ax (fun x => ∑ k ∈ range (tn o), tc o k * ga (ta o k) (tz o k) x) (sA s + sA r) (pC s r) fun k v => ∑ i ∈ range (tn o), tc o i * rg (sA s + sA r) (pC s r) (ta o i) (tz o i) k v -/ exact Ax.sum hp _ fun i => Ax.ga hp (ra_nn _ _) _ _
    --> h✝¹ : ¬o = 0;  h✝ : ¬o < 6
    --> ⊢ Ax (fun x => pot (o - 6) x ^ 2) (sA s + sA r) (pC s r) fun k v => have p := sA s + sA r; ∑ i ∈ range (tn (o - 6)), tc (o - 6) i * ∑ l ∈ range (i + 1), qc (o - 6) i l * rg p (pC s r) (ta (o - 6) i + ta (o - 6) l) (qz (o - 6) i l) k v
    · simp only [pot_sq]; /-> ⊢ Ax (fun x => ∑ k ∈ range (tn (o - 6)), tc (o - 6) k * ∑ l ∈ range (k + 1), qc (o - 6) k l * ga (ta (o - 6) k + ta (o - 6) l) (qz (o - 6) k l) x) (sA s + sA r) (pC s r) fun k v => ∑ i ∈ range (tn (o - 6)), tc (o - 6) i * ∑ l ∈ range (i + 1), qc (o - 6) i l * rg (sA s + sA r) (pC s r) (ta (o - 6) i + ta (o - 6) l) (qz (o - 6) i l) k v -/ exact Ax.sum hp _ fun i => Ax.sum hp _ fun l => Ax.ga hp (add_nonneg (ra_nn _ _) (ra_nn _ _)) _ _
  simp only [this.int, i1, skip0, r1_eq]
macro "isplit" : tactic => `(tactic| simp (disch := intros; fun_prop) only [integral_add, integral_sub, integral_neg, integral_finsetSum, integral_const_mul, integral_div])
macro "ijoin" : tactic => `(tactic| (simp only [← integral_const_mul, ← integral_neg, ← integral_div]; repeat first | rw [← integral_add (by fun_prop) (by fun_prop)] | rw [← integral_sub (by fun_prop) (by fun_prop)]))
macro "iring" : tactic => `(tactic| (refine congrArg (integral volume) (funext fun x => ?_); (try dsimp only); ring))
lemma k1_eq (o s y n r z m) : k1 o s y n r z m = ∫ x, opf o x * (kin s y n x * pr r z m x) := by
  simp only [k1, i1_eq, kin]; rw [← integral_add (by fun_prop) (by fun_prop)]; push_cast; ijoin; iring
lemma k2_eq (s y n r z m) : k2 s y n r z m = ∫ x, kin s y n x * kin r z m x := by
  simp only [k2, k1_eq, kin.eq_1 s, opf, if_true]; rw [← integral_add (by fun_prop) (by fun_prop)]; push_cast; ijoin; /-> ⊢ ∫ (a : Space), sA s * (2 * ↑(mty y) + 2 * ↑n + 3) * (1 * (kin r z m a * pr s y n a)) - 2 * sA s ^ 2 * (1 * (kin r z m a * pr s (y + 11) n a) + 1 * (kin r z m a * pr s y (n + 2) a)) - ↑n * (↑n - 1) / 2 * (1 * (kin r z m a * pr s y (n - 2) a)) = ∫ (x : Space), (sA s * (2 * ↑(mty y) + 2 * ↑n + 3) * pr s y n x - 2 * sA s ^ 2 * (pr s (y + 11) n x + pr s y (n + 2) x) - ↑n * (↑n - 1) / 2 * pr s y (n - 2) x) * kin r z m x -/ iring
def hb (j p : ℕ) (x : Space) := kin (bs p) (bt p%11) (bn p) x + pot j x * bf p x
@[fun_prop] lemma trial_hb (j p) : Trial (hb j p) := by unfold hb; /-> ⊢ Trial fun x => kin (bs p) (bt p % 11) (bn p) x + pot j x * bf p x -/ fun_prop
lemma pm_eq (o p q) : pm o p q = pmF o p q := by unfold pm pmT; /-> ⊢ (if lm o (bs p) > 0 ∧ lm o (bs q) > 0 then if lm o (bs p) > 0 ∧ lm o (bs q) > 0 then pmF o p q else 0 else pmF o p q) = pmF o p q -/ split_ifs <;> rfl
lemma pm0 (p q) : pm 0 p q = ∫ x, bf p x * bf q x := by simp [pm_eq, pmF, pI, i1_eq, opf, bf]
lemma pm1 {j} (h : j≠0 ∧ j<6) (p q) : pm j p q = ∫ x, hb j p x * bf q x := by
  simp [pm_eq, pmF, pI, pK, k1_eq, i1_eq, opf, bf, h, hb]; rw [← integral_add (by fun_prop) (by fun_prop)]; /-> ⊢ ∫ (a : Space), kin (bs p) (bt p % 11) (bn p) a * pr (bs q) (bt q % 11) (bn q) a + pot j a * (pr (bs p) (bt p % 11) (bn p) a * pr (bs q) (bt q % 11) (bn q) a) = ∫ (x : Space), (kin (bs p) (bt p % 11) (bn p) x + pot j x * pr (bs p) (bt p % 11) (bn p) x) * pr (bs q) (bt q % 11) (bn q) x -/ iring
lemma pm2 {j} (h : j≠0 ∧ j<6) (p q) : pm (j+6) p q = ∫ x, hb j p x * hb j q x := by
  simp [pm_eq, pmF, pI, pK, k1_eq, k2_eq, i1_eq, opf, bf, h, hb]; (repeat rw [← integral_add (by fun_prop) (by fun_prop)]); iring
def ff (a : ℕ) := fn (fg a) (fc a)
def hn (j g : ℕ) (c : ℕ → ℝ) (x : Space) := ∑ i ∈ range (gl g), c i * hb j (gs g+i) x
def hf (j a : ℕ) := hn j (fg a) (fc a)
@[fun_prop] lemma trial_ff (a) : Trial (ff a) := trial_fn _ _
@[fun_prop] lemma trial_hf (j a) : Trial (hf j a) := by unfold hf hn; /-> ⊢ Trial fun x => ∑ i ∈ range (gl (fg a)), fc a i * hb j (gs (fg a) + i) x -/ fun_prop
lemma iss {f g : ℕ → Space → ℝ} (hf : ∀ i, Trial (f i)) (hg : ∀ i, Trial (g i)) (n m) (c d : ℕ → ℝ) :
    ∫ x, (∑ i ∈ range n, c i * f i x) * (∑ i ∈ range m, d i * g i x) = ∑ i ∈ range n, c i * ∑ k ∈ range m, (∫ x, f i x * g k x) * d k := by
  rw [integral_sum_mul_sum _ _ _ _ fun _ _ _ _ => by fun_prop]; /-> ⊢ ∑ i ∈ range n, ∑ j ∈ range m, (c i * ∫ (x : Space), f i x * g j x) * d j = … -/ simp only [mul_sum, mul_assoc]
lemma fm_eq (o a b) : fm o a b = ∑ i ∈ range (gl (fg a)), fc a i * ∑ k ∈ range (gl (fg b)), pm o (gs (fg a)+i) (gs (fg b)+k)*fc b k := by
  refine sum_congr rfl fun i _ => ite_eq_right_iff.2 fun h => ?_
  --> i : ℕ;  x✝ : i ∈ range (gl (fg a));  h : nzr o (gs (fg a) + i) (fg b) = 0
  --> ⊢ 0 = fc a i * ∑ k ∈ range (gl (fg b)), pm o (gs (fg a) + i) (gs (fg b) + k) * fc b k
  rw [sum_eq_zero fun k hk => by have := sum_eq_zero_iff.1 h k hk; simp at this; simp [this], mul_zero]
lemma fm0 (a b) : fm 0 a b = ∫ x, ff a x * ff b x := by
  simp only [fm_eq, pm0]; /-> ⊢ ∑ x ∈ range (gl (fg a)), fc a x * ∑ x_1 ∈ range (gl (fg b)), (∫ (x_2 : Space), bf (gs (fg a) + x) x_2 * bf (gs (fg b) + x_1) x_2) * fc b x_1 = ∫ (x : Space), ff a x * ff b x -/ exact (iss (fun _ => trial_bf _) (fun _ => trial_bf _) ..).symm
lemma fm1 {j} (h : j≠0 ∧ j<6) (a b) : fm j a b = ∫ x, hf j a x * ff b x := by
  simp only [fm_eq, pm1 h]; /-> ⊢ ∑ x ∈ range (gl (fg a)), fc a x * ∑ x_1 ∈ range (gl (fg b)), (∫ (x_2 : Space), hb j (gs (fg a) + x) x_2 * bf (gs (fg b) + x_1) x_2) * fc b x_1 = ∫ (x : Space), hf j a x * ff b x -/ exact (iss (fun _ => trial_hb _ _) (fun _ => trial_bf _) ..).symm
lemma fm2 {j} (h : j≠0 ∧ j<6) (a b) : fm (j+6) a b = ∫ x, hf j a x * hf j b x := by
  simp only [fm_eq, pm2 h]; /-> ⊢ ∑ x ∈ range (gl (fg a)), fc a x * ∑ x_1 ∈ range (gl (fg b)), (∫ (x_2 : Space), hb j (gs (fg a) + x) x_2 * hb j (gs (fg b) + x_1) x_2) * fc b x_1 = ∫ (x : Space), hf j a x * hf j b x -/ exact (iss (fun _ => trial_hb _ _) (fun _ => trial_hb _ _) ..).symm
lemma isum {f : ℕ → Space → ℝ} {u : Space → ℝ} (hf : ∀ i, Trial (f i)) (hu : Trial u) (n) (c : ℕ → ℝ) :
    ∫ x, (∑ i ∈ range n, c i * f i x) * u x = ∑ i ∈ range n, c i * ∫ x, f i x * u x := by
  simp only [sum_mul, mul_assoc]; /-> ⊢ ∫ (x : Space), ∑ x_1 ∈ range n, c x_1 * (f x_1 x * u x) = ∑ i ∈ range n, c i * ∫ (x : Space), f i x * u x -/ isplit
lemma form_fn {u} (hu : Trial u) (j g c) : form₁ (pot j) (fn g c) u = ∫ x, hn j g c x * u x := by
  unfold fn hn; rw [isum (fun _ => trial_hb _ _) hu, form₁_sum (by fun_prop) _ _ (fun _ _ => trial_bf _) hu]
  --> ⊢ ∑ i ∈ range (gl g), c i * form₁ (pot j) (bf (gs g + i)) u = ∑ i ∈ range (gl g), c i * ∫ (x : Space), hb j (gs g + i) x * u x
  sc1; congr 1; /-> x✝ : x✝¹ ∈ range (gl g)  ⊢ form₁ (pot j) (bf (gs g + x✝¹)) u = ∫ (x : Space), hb j (gs g + x✝¹) x * u x -/ exact form_pr (by fun_prop) hu _ _ _ (Nat.mod_lt _ (by norm_num))
end W
end
end

-- Module Eri
section
noncomputable section
namespace W
open QM Finset Real Numerics
def Kr (e : ℕ) (x : Space) : ℝ := if e=0 then rad 6 ‖x‖ else 1/‖x‖
@[fun_prop] lemma w_Kr (e) : Weight (Kr e) := by
  unfold Kr; split_ifs
  --> h✝ : e = 0  ⊢ Weight fun x => rad 6 ‖x‖
  · exact (temp_rad 6 (f := fun x : Space => ‖x‖) (by fun_prop)).slow.weight
  --> h✝ : ¬e = 0  ⊢ Weight fun x => 1 / ‖x‖
  · fun_prop
def Jv (e : ℕ) (f g h k : Space → ℝ) := ∫ x, ∫ y, f x * g x * (h y * k y) * Kr e (x-y)
lemma int2 (e) {f g : Space → ℝ} (hf : Rapid f) (hg : Rapid g) : Integrable fun p : Space × Space => f p.1 * g p.2 * Kr e (p.1-p.2) := by
  have := w_Kr e; generalize Kr e = K at this; /-> K : Space → ℝ;  this : Weight K  ⊢ Integrable (fun p => f p.1 * g p.2 * K (p.1 - p.2)) volume -/ fun_prop
lemma Jv_l (e f g h k) : Jv e f g h k = Jv e g f h k := by simp only [Jv, mul_comm (f _)]
lemma Jv_r (e f g h k) : Jv e f g h k = Jv e f g k h := by simp only [Jv, mul_comm (h _)]
lemma Jv_s (e) {f g h k} (a : Trial f) (b : Trial g) (c : Trial h) (d : Trial k) : Jv e f g h k = Jv e h k f g := by
  unfold Jv; rw [integral_integral_swap (int2 e (f := fun x => f x*g x) (g := fun x => h x*k x) (by fun_prop) (by fun_prop))]
  --> ⊢ ∫ (y : Space) (x : Space), f x * g x * (h y * k y) * Kr e (x - y) = ∫ (x : Space) (y : Space), h x * k x * (f y * g y) * Kr e (x - y)
  congr 1; ext x; congr 1; ext y; simp only [Kr, norm_sub_rev x y]; /-> x y : Space  ⊢ (f y * g y * (h x * k x) * if e = 0 then rad 6 ‖y - x‖ else 1 / ‖y - x‖) = h x * k x * (f y * g y) * if e = 0 then rad 6 ‖y - x‖ else 1 / ‖y - x‖ -/ ring
lemma Jv4 (e G C) {f g h} (a : Trial f) (b : Trial g) (c : Trial h) : Jv e f g h (fn G C) = ∑ i ∈ range (gl G), C i * Jv e f g h (bf (gs G+i)) := by
  have := interaction_sum_sum (ρ := fun (_ : ℕ) x => f x*g x) (σ := fun i x => h x*bf (gs G+i) x) (w_Kr e) {0} (range (gl G)) (fun _ => 1) C (by intros; fun_prop) (by intros; /-> a✝ : j✝ ∈ range (gl G)  ⊢ Rapid fun x => h x * bf (gs G + j✝) x -/ fun_prop)
  --> this : ∫ (x : Space) (y : Space), ((∑ i ∈ {0}, 1 * (f x * g x)) * ∑ j ∈ range (gl G), C j * (h y * bf (gs G + j) y)) * Kr e (x - y) = ∑ i ∈ {0}, 1 * ∑ j ∈ range (gl G), C j * ∫ (x : Space) (y : Space), f x * g x * (h y * bf (gs G + j) y) * Kr e (x - y)
  simp only [sum_singleton, one_mul] at this
  --> this : ∫ (x : Space) (y : Space), (f x * g x * …) * Kr e (x - y) = …
  unfold Jv; rw [← this]; /-> ⊢ ∫ (x : Space) (y : Space), f x * g x * (h y * fn G C y) * Kr e (x - y) = ∫ (x : Space) (y : Space), (f x * g x * ∑ j ∈ range (gl G), C j * (h y * bf (gs G + j) y)) * Kr e (x - y) -/ simp only [fn, mul_left_comm (C _), ← mul_sum]
lemma gd_sum (a z : ℝ) (v) : qm_gauss_derivative v a z = ∑ i ∈ range (v+1), qm_gauss_coefficient v i z * (-2*a)^i := by
  have := HermiteGaussian.D_eq_sum (Nat.lt_succ_self v) a z
  --> this : HermiteGaussian.D v a z = ∑ n ∈ range v.succ, qm_gauss_coefficient v n z * ((-2 * a) ^ n * rexp (-a * z ^ 2))
  simp only [HermiteGaussian.D, ← mul_assoc, ← sum_mul] at this; /-> this : qm_gauss_derivative v a z * rexp (-a * z ^ 2) = (∑ i ∈ range v.succ, qm_gauss_coefficient v i z * (-2 * a) ^ i) * rexp (-a * z ^ 2) -/ exact mul_right_cancel₀ (exp_ne_zero _) this
lemma hg_sum (a z : ℝ) (t u v) : hermiteGauss a ![t,u,v] (ax z) =
    c0 t*c0 u * ∑ i ∈ range (v+1), qm_gauss_coefficient v i z * ((-2)^i * (a^((t+u)/2+i) * exp (-a*z^2))) := by
  rw [hg_ax, gd_sum]; congr 1; rw [mul_sum, sum_mul]; sc1; rw [mul_pow]; /-> x✝ : x✝¹ ∈ range (v + 1)  ⊢ a ^ ((t + u) / 2) * (qm_gauss_coefficient v x✝¹ z * ((-2) ^ x✝¹ * a ^ x✝¹)) * rexp (-a * z ^ 2) = qm_gauss_coefficient v x✝¹ z * ((-2) ^ x✝¹ * (a ^ ((t + u) / 2 + x✝¹) * rexp (-a * z ^ 2))) -/ ring
lemma HH (e a b c d t u v t' u' v') : ∫ x, ∫ y, HG (sA a+sA b) (pC a b) t u v x * HG (sA c+sA d) (pC c d) t' u' v' y * Kr e (x-y) =
    (-1)^(t'+u'+v') * (c0 (t+t')*c0 (u+u') * r2F e a b c d ((t+u+(t'+u'))/2) (v+v')) := by
  have hp := sA2 a b; have hq := sA2 c d
  --> hp : 0 < sA a + sA b;  hq : 0 < sA c + sA d
  unfold HG r2F rB; rw [hermiteGauss_interaction hp hq (w_Kr e), show ![t,u,v]+![t',u',v'] = ![t+t',u+u',v+v'] by simp, add_add_add_comm t u]
  have ha := div_pos (mul_pos hp hq) (add_pos hp hq)
  --> ha : 0 < (sA a + sA b) * (sA c + sA d) / (sA a + sA b + (sA c + sA d))  ⊢ (long)
  simp only [Matrix.cons_val, Kr]
  generalize (sA a+sA b)*(sA c+sA d)/_ = α at *
  --> α : ℝ;  ha : 0 < α  ⊢ (long)
  generalize t+t' = T; generalize u+u' = U; generalize v+v' = V
  --> T U V : ℕ  ⊢ (long)
  split_ifs
  --> h✝ : e = 0
  --> ⊢ (-1) ^ (t' + u' + v') * √(π / (sA a + sA b + (sA c + sA d))) ^ 3 * ∫ (x : Space), rad 6 ‖x - ax (pC c d)‖ * hermiteGauss α ![T, U, V] (ax (pC a b) - x) = (-1) ^ (t' + u' + v') * (c0 T * c0 U * ∑ x ∈ range (V + 1), qm_gauss_coefficient V x (pC a b - pC c d) * ((-2) ^ x * (√(π / (sA a + sA b + (sA c + sA d))) ^ 3 * ∑ i ∈ range (rn 6), rc 6 i * rg α (pC a b) (ra 6 i) (pC c d) ((T + U) / 2 + x) 0)))
  · have := (Ax.sum (n := rn 6) ha (rc 6) fun i => Ax.ga ha (ra_nn 6 i) (pC a b) (pC c d)).2 T U V
    --> this : ∫ (x : Space), (fun x => ∑ i ∈ range (rn 6), rc 6 i * ga (ra 6 i) (pC c d) x) x * HG α (pC a b) T U V x = c0 T * c0 U * (fun k v => ∑ i ∈ range (rn 6), rc 6 i * rg α (pC a b) (ra 6 i) (pC c d) k v) ((T + U) / 2) V
    simp only [HG, ga] at this; simp only [rad]; rw [this]
    --> this : ∫ (x : Space), (∑ i ∈ range (rn 6), rc 6 i * rexp (-ra 6 i * ‖x - ax (pC c d)‖ ^ 2)) * hermiteGauss α ![T, U, V] (ax (pC a b) - x) = c0 T * c0 U * ∑ i ∈ range (rn 6), rc 6 i * rg α (pC a b) (ra 6 i) (pC c d) ((T + U) / 2) V
    --> ⊢ … * (c0 T * c0 U * ∑ i ∈ range (rn 6), rc 6 i * rg α (pC a b) (ra 6 i) (pC c d) ((T + U) / 2) V) = …
    have z (a z) : qm_gauss_derivative 0 a z = 1 := by rw [qm_gauss_derivative]; /-> ⊢ (if 0 = 0 then 1 else -2 * a * if 0 = 1 then z else z * qm_gauss_derivative (0 - 1) a z + ↑(0 - 1) * qm_gauss_derivative (0 - 2) a z) = 1 -/ simp
    simp only [rg, z, gd_sum _ _ V, mul_sum, sum_mul]; rw [sum_comm]; sc1; sc1; rw [mul_pow (-2:ℝ)]
    --> x✝² : x✝³ ∈ range (V + 1);  x✝ : x✝¹ ∈ range (rn 6)  ⊢ (long)
    generalize α*_/(α+_) = β; ring
  --> h✝ : ¬e = 0
  --> ⊢ (-1) ^ (t' + u' + v') * √(π / (sA a + sA b + (sA c + sA d))) ^ 3 * ∫ (x : Space), 1 / ‖x - ax (pC c d)‖ * hermiteGauss α ![T, U, V] (ax (pC a b) - x) = (-1) ^ (t' + u' + v') * (c0 T * c0 U * ∑ x ∈ range (V + 1), qm_gauss_coefficient V x (pC a b - pC c d) * ((-2) ^ x * (√(π / (sA a + sA b + (sA c + sA d))) ^ 3 * (2 * π / α * (α ^ ((T + U) / 2 + x) * boys ((T + U) / 2 + x) (α * (pC a b - pC c d) ^ 2))))))
  · rw [hermiteGauss_coulomb ha, ax_sub, hermiteCoulomb]
    --> ⊢ … * (2 * π / α * ∫ (w : ℝ) in 0..1, (-2 * (α * w ^ 2)) ^ 0 * hermiteGauss (α * w ^ 2) ![T, U, V] (ax (pC a b - pC c d))) = …
    simp only [pow_zero, one_mul, hg_sum, intervalIntegral.integral_const_mul]
    --> ⊢ … * (2 * π / α * (c0 T * c0 U * ∫ (x : ℝ) in 0..1, ∑ i ∈ range (V + 1), qm_gauss_coefficient V i (pC a b - pC c d) * ((-2) ^ i * ((α * x ^ 2) ^ ((T + U) / 2 + i) * rexp (-(α * x ^ 2) * (pC a b - pC c d) ^ 2))))) = …
    rw [intervalIntegral.integral_finsetSum fun _ _ => Continuous.intervalIntegrable (by fun_prop) _ _]
    --> ⊢ … * (2 * π / α * (c0 T * c0 U * ∑ i ∈ range (V + 1), ∫ (x : ℝ) in 0..1, …)) = …
    have k (n : ℕ) (z : ℝ) : ∫ w in (0:ℝ)..1, (α*w^2)^n * exp (-(α*w^2)*z^2) = α^n * boys n (α*z^2) := by
      rw [boys, ← intervalIntegral.integral_const_mul]; congr 1; ext w; /-> w : ℝ  ⊢ (α * w ^ 2) ^ n * rexp (-(α * w ^ 2) * z ^ 2) = α ^ n * (w ^ (2 * n) * rexp (-(α * z ^ 2) * w ^ 2)) -/ ring_nf
    simp only [intervalIntegral.integral_const_mul, k, mul_sum]; sc1; /-> x✝ : x✝¹ ∈ range (V + 1)  ⊢ … * (2 * π / α * (c0 T * c0 U * (qm_gauss_coefficient V x✝¹ (pC a b - pC c d) * ((-2) ^ x✝¹ * (α ^ ((T + U) / 2 + x✝¹) * boys ((T + U) / 2 + x✝¹) (α * (pC a b - pC c d) ^ 2)))))) = (-1) ^ (t' + u' + v') * (c0 T * c0 U * (qm_gauss_coefficient V x✝¹ (pC a b - pC c d) * ((-2) ^ x✝¹ * (… * (2 * π / α * (α ^ ((T + U) / 2 + x✝¹) * boys ((T + U) / 2 + x✝¹) (α * (pC a b - pC c d) ^ 2))))))) -/ ring
def T0 (R : ℕ → ℕ → ℕ → ℕ → ℕ → ℕ → ℝ) (p q r s : ℕ) : ℝ :=
  ∑ d ∈ range (2*(mty (yy p)+mty (yy q))+1), if okd (yy p) (yy q) (yy r) (yy s) d = 0 then 0 else pH (bs p) (bs q) (mty (yy p)+mty (yy q)+d) *
    ∑ e ∈ range (2*(mty (yy r)+mty (yy s))+1), if cf2 (yy p) (yy q) (yy r) (yy s) d e = 0 then 0 else cf2 (yy p) (yy q) (yy r) (yy s) d e *
      (pH (bs r) (bs s) (mty (yy r)+mty (yy s)+e) * ∑ w ∈ range (bn r+bn s+1), ez (bs r) (bs s) (bn r) (bn s) w * (if w%2=0 then 1 else -1) *
        ∑ v ∈ range (bn p+bn q+1), ez (bs p) (bs q) (bn p) (bn q) v * R (bs p) (bs q) (bs r) (bs s) ((d+e)/2) (v+w))
lemma T0_eq (e p q r s) : T0 (r2F e) p q r s = Jv e (bf p) (bf q) (bf r) (bf s) := by
  have k (y z w x d : ℕ) (a : ℝ) (F : ℕ → ℝ) : (if okd y z w x d = 0 then 0 else a * ∑ e ∈ range (2*(mty w+mty x)+1), cf2 y z w x d e * F e) =
      ∑ t ∈ range (mty y+mty z+1), ∑ u ∈ range (mty y+mty z+1), if t+u=d then a * nxy y z t u * ∑ t' ∈ range (mty w+mty x+1), ∑ u' ∈ range (mty w+mty x+1),
        nxy w x t' u' * ((-1)^(t'+u')*(c0 (t+t')*c0 (u+u'))) * F (t'+u') else 0 := by
    trans a * ∑ e ∈ range (2*(mty w+mty x)+1), cf2 y z w x d e * F e
    --> ⊢ … = a * ∑ e ∈ range (2 * (mty w + mty x) + 1), cf2 y z w x d e * F e
    · split_ifs with h
      --> h : okd y z w x d = 0  ⊢ 0 = a * ∑ e ∈ range (2 * (mty w + mty x) + 1), cf2 y z w x d e * F e
      · rw [okd, sum_eq_zero_iff] at h; /-> h : ∀ i ∈ range (2 * (mty w + mty x) + 1), (if cf2 y z w x d i = 0 then 0 else 1) = 0 -/ rw [sum_eq_zero fun e he => by have := h e he; simp at this; simp [this], mul_zero]
      --> h : ¬okd y z w x d = 0
      --> ⊢ a * ∑ e ∈ range (2 * (mty w + mty x) + 1), cf2 y z w x d e * F e = a * ∑ e ∈ range (2 * (mty w + mty x) + 1), cf2 y z w x d e * F e
      · rfl
    --> ⊢ a * ∑ e ∈ range (2 * (mty w + mty x) + 1), cf2 y z w x d e * F e = ∑ t ∈ range (mty y + mty z + 1), ∑ u ∈ range (mty y + mty z + 1), if t + u = d then a * nxy y z t u * ∑ t' ∈ range (mty w + mty x + 1), ∑ u' ∈ range (mty w + mty x + 1), nxy w x t' u' * ((-1) ^ (t' + u') * (c0 (t + t') * c0 (u + u'))) * F (t' + u') else 0
    simp only [cf2, sum_mul]; rw [sum_comm, mul_sum]; sc1; rw [sum_comm, mul_sum]; sc1
    --> x✝² : x✝³ ∈ range (mty y + mty z + 1);  x✝ : x✝¹ ∈ range (mty y + mty z + 1)  ⊢ (long)
    split_ifs
    --> h✝ : x✝³ + x✝¹ = d
    --> ⊢ a * ∑ x_1 ∈ range (2 * (mty w + mty x) + 1), (nxy y z x✝³ x✝¹ * ∑ a ∈ range (mty w + mty x + 1), ∑ b ∈ range (mty w + mty x + 1), if a + b = x_1 then nxy w x a b * ((-1) ^ (a + b) * (c0 (x✝³ + a) * c0 (x✝¹ + b))) else 0) * F x_1 = a * nxy y z x✝³ x✝¹ * ∑ t' ∈ range (mty w + mty x + 1), ∑ u' ∈ range (mty w + mty x + 1), nxy w x t' u' * ((-1) ^ (t' + u') * (c0 (x✝³ + t') * c0 (x✝¹ + u'))) * F (t' + u')
    · rw [← regroup, mul_assoc, mul_sum _ _ (nxy _ _ _ _)]; /-> ⊢ … = a * ∑ i ∈ range (2 * (mty w + mty x) + 1), nxy y z x✝³ x✝¹ * ((∑ t ∈ range (mty w + mty x + 1), ∑ u ∈ range (mty w + mty x + 1), if t + u = i then nxy w x t u * ((-1) ^ (t + u) * (c0 (x✝³ + t) * c0 (x✝¹ + u))) else 0) * F i) -/ simp only [mul_assoc]
    --> h✝ : ¬x✝³ + x✝¹ = d  ⊢ a * ∑ x ∈ range (2 * (mty w + mty x) + 1), 0 * F x = 0
    · simp
  simp only [T0, skip0, k]
  simp only [Jv, bf, pr_mul]
  rw [interaction_sum_sum (w_Kr e) _ _ _ _ (fun _ _ => (trial_HG (sA2 _ _) ..).rapid) (fun _ _ => (trial_HG (sA2 _ _) ..).rapid)]
  simp only [HH, I3, sum_product, E3, ← yy.eq_1]
  rw [sum_comm]; refine sum_congr rfl fun t ht => ?_
  --> t : ℕ;  ht : t ∈ range (mty (yy p) + mty (yy q) + 1)  ⊢ (long)
  rw [sum_comm]; refine sum_congr rfl fun u hu => ?_
  --> u : ℕ;  hu : u ∈ range (mty (yy p) + mty (yy q) + 1)  ⊢ (long)
  rw [sum_ite_eq, if_pos (by rw [mem_range] at *; /-> ht : t < mty (yy p) + mty (yy q) + 1;  hu : u < mty (yy p) + mty (yy q) + 1  ⊢ t + u < 2 * (mty (yy p) + mty (yy q)) + 1 -/ omega)]
  simp only [mul_sum]; symm
  rw [sum_comm]; sc1; rw [sum_comm]; sc1; rw [sum_comm]; refine sum_congr rfl fun w _ => ?_; sc1
  --> x✝⁵ : x✝⁶ ∈ range (mty (yy r) + mty (yy s) + 1);  x✝³ : x✝⁴ ∈ range (mty (yy r) + mty (yy s) + 1)
  --> w : ℕ;  x✝² : w ∈ range (bn r + bn s + 1);  x✝ : x✝¹ ∈ range (bn p + bn q + 1)  ⊢ (long)
  rw [pow_add _ _ w, neg_one_pow_eq_ite (n := w)]; simp only [Nat.even_iff]; ring
abbrev F4 := ℕ → ℕ → ℕ → ℕ → ℝ
lemma memo_eq (K : ℕ) (F : F4) (a b c d) : (if ((K/68719476736=a) ∧ (K/16777216%4096=b) ∧ (K/4096%4096=c) ∧ (K%4096=d)) then
    F (K/68719476736) (K/16777216%4096) (K/4096%4096) (K%4096) else F a b c d) = F a b c d := by
  split_ifs with h
  --> h : K / 68719476736 = a ∧ K / 16777216 % 4096 = b ∧ K / 4096 % 4096 = c ∧ K % 4096 = d
  --> ⊢ F (K / 68719476736) (K / 16777216 % 4096) (K / 4096 % 4096) (K % 4096) = F a b c d
  · rw [h.1, h.2.1, h.2.2.1, h.2.2.2]
  --> h : ¬(K / 68719476736 = a ∧ K / 16777216 % 4096 = b ∧ K / 4096 % 4096 = c ∧ K % 4096 = d)
  --> ⊢ F a b c d = F a b c d
  · rfl
def RG (e a b c d k v : ℕ) : ℝ := if eso e≤a ∧ eso e≤b ∧ eso e≤c ∧ eso e≤d ∧ 2*k+v ≤ esl a+esl b+esl c+esl d then
  (if 2*k+v ≤ esl (eso e+(a-eso e))+esl (eso e+(b-eso e))+esl (eso e+(c-eso e))+esl (eso e+(d-eso e)) then
    r2F e (eso e+(a-eso e)) (eso e+(b-eso e)) (eso e+(c-eso e)) (eso e+(d-eso e)) k v else 0) else r2F e a b c d k v
lemma RG_eq (e) : RG e = r2F e := by
  ext a b c d k v; unfold RG; split
  --> a b c d k v : ℕ
  --> h✝ : eso e ≤ a ∧ eso e ≤ b ∧ eso e ≤ c ∧ eso e ≤ d ∧ 2 * k + v ≤ esl a + esl b + esl c + esl d
  --> ⊢ (if 2 * k + v ≤ esl (eso e + (a - eso e)) + esl (eso e + (b - eso e)) + esl (eso e + (c - eso e)) + esl (eso e + (d - eso e)) then r2F e (eso e + (a - eso e)) (eso e + (b - eso e)) (eso e + (c - eso e)) (eso e + (d - eso e)) k v else 0) = r2F e a b c d k v
  next h => simp only [Nat.add_sub_cancel', h, if_true]
  --> a b c d k v : ℕ
  --> h✝ : ¬(eso e ≤ a ∧ eso e ≤ b ∧ eso e ≤ c ∧ eso e ≤ d ∧ 2 * k + v ≤ esl a + esl b + esl c + esl d)
  --> ⊢ r2F e a b c d k v = r2F e a b c d k v
  rfl
def Gd (g : ℕ) := ∀ i < gl g, yy (gs g+i) = g%11
lemma chain (e) (G : ℕ → ℕ) (C : ℕ → ℕ → ℝ) (A B D E F : F4)
    (hA : ∀ p q r s, A p q r s = T0 (RG e) p q r s)
    (hB : ∀ p q r s, B p q r s = ∑ i ∈ range (gl (G s)), C s i * (fun r s => if pcl e 0 p q ≤ pcl e 0 r s then A p q r s else A r s p q) (max r (gs (G s)+i)) (min r (gs (G s)+i)))
    (hD : ∀ p q r s, D p q r s = ∑ i ∈ range (gl (G r)), C r i * B p q (gs (G r)+i) s)
    (hE : ∀ r s p q, E r s p q = ∑ i ∈ range (gl (G q)), C q i * D (max p (gs (G q)+i)) (min p (gs (G q)+i)) r s)
    (hF : ∀ r s p q, F r s p q = ∑ i ∈ range (gl (G p)), C p i * E r s (gs (G p)+i) q)
    {p q r s} (hp : Gd (G p)) (hq : Gd (G q)) (hr : Gd (G r)) (hs : Gd (G s)) :
    (if okt (G p%11) (G q%11) (G r%11) (G s%11) = 0 then 0 else if pcl e 2 (max p q) (min p q) ≤ pcl e 2 (max r s) (min r s) then F (max r s) (min r s) (max p q) (min p q) else F (max p q) (min p q) (max r s) (min r s)) =
      Jv e (fn (G p) (C p)) (fn (G q) (C q)) (fn (G r) (C r)) (fn (G s) (C s)) := by
  have tb := trial_bf; have tf := trial_fn
  --> tb : ∀ (p : ℕ), Trial (bf p);  tf : ∀ (g : ℕ) (c : ℕ → ℝ), Trial (fn g c)
  have m (φ : ℕ → Space → ℝ) (f g r s) : Jv e f g (φ (max r s)) (φ (min r s)) = Jv e f g (φ r) (φ s) := by
    rcases le_total r s with h | h <;> simp [h]; /-> h : r ≤ s  ⊢ Jv e f g (φ s) (φ r) = Jv e f g (φ r) (φ s) -/ exact Jv_r ..
  have J3 (G C) {f g h} (a : Trial f) (b : Trial g) (c : Trial h) : Jv e f g (fn G C) h = ∑ i ∈ range (gl G), C i * Jv e f g (bf (gs G+i)) h := by
    simp only [Jv_r e f g _ h]; /-> ⊢ Jv e f g h (fn G C) = ∑ x ∈ range (gl G), C x * Jv e f g h (bf (gs G + x)) -/ exact Jv4 _ _ _ a b c
  simp only [RG_eq, T0_eq] at hA
  --> hA : ∀ (p q r s : ℕ), A p q r s = Jv e (bf p) (bf q) (bf r) (bf s)
  have b (p q r s) : B p q r s = Jv e (bf p) (bf q) (bf r) (fn (G s) (C s)) := by
    rw [hB, Jv4 _ _ _ (tb _) (tb _) (tb _)]; /-> ⊢ ∑ i ∈ range (gl (G s)), C s i * (fun r s => if pcl e 0 p q ≤ pcl e 0 r s then A p q r s else A r s p q) (max r (gs (G s) + i)) (min r (gs (G s) + i)) = ∑ i ∈ range (gl (G s)), C s i * Jv e (bf p) (bf q) (bf r) (bf (gs (G s) + i)) -/ simp only [hA, Jv_s e (tb (max _ _)) (tb (min _ _)) (tb p) (tb q), ite_self, m]
  have d (p q r s) : D p q r s = Jv e (fn (G r) (C r)) (fn (G s) (C s)) (bf p) (bf q) := by
    rw [hD, Jv_s e (tf ..) (tf ..) (tb _) (tb _), J3 _ _ (tb _) (tb _) (tf ..)]; /-> ⊢ ∑ i ∈ range (gl (G r)), C r i * B p q (gs (G r) + i) s = ∑ i ∈ range (gl (G r)), C r i * Jv e (bf p) (bf q) (bf (gs (G r) + i)) (fn (G s) (C s)) -/ simp only [b]
  have f (r s p q) : F r s p q = Jv e (fn (G r) (C r)) (fn (G s) (C s)) (fn (G p) (C p)) (fn (G q) (C q)) := by
    rw [hF, J3 _ _ (tf ..) (tf ..) (tf ..)]; sc1; rw [hE, Jv4 _ _ _ (tf ..) (tf ..) (tb _)]; /-> x✝ : x✝¹ ∈ range (gl (G p))  ⊢ C p x✝¹ * ∑ i ∈ range (gl (G q)), C q i * D (max (gs (G p) + x✝¹) (gs (G q) + i)) (min (gs (G p) + x✝¹) (gs (G q) + i)) r s = C p x✝¹ * ∑ i ∈ range (gl (G q)), C q i * Jv e (fn (G r) (C r)) (fn (G s) (C s)) (bf (gs (G p) + x✝¹)) (bf (gs (G q) + i)) -/ simp only [d, m]
  split_ifs with h
  --> h : okt (G p % 11) (G q % 11) (G r % 11) (G s % 11) = 0
  --> ⊢ 0 = Jv e (fn (G p) (C p)) (fn (G q) (C q)) (fn (G r) (C r)) (fn (G s) (C s))
  · have z (n : ℕ) (c F : ℕ → ℝ) (h : ∀ i<n, F i = 0) : ∑ i ∈ range n, c i*F i = 0 := sum_eq_zero fun i hi => by simp [h i (mem_range.1 hi)]
    symm
    --> ⊢ Jv e (fn (G p) (C p)) (fn (G q) (C q)) (fn (G r) (C r)) (fn (G s) (C s)) = 0
    rw [Jv_s e (tf ..) (tf ..) (tf ..) (tf ..), Jv4 _ _ _ (tf ..) (tf ..) (tf ..)]; refine z _ _ _ fun j hj => ?_
    --> j : ℕ;  hj : j < gl (G q)
    --> ⊢ Jv e (fn (G r) (C r)) (fn (G s) (C s)) (fn (G p) (C p)) (bf (gs (G q) + j)) = 0
    rw [J3 _ _ (tf ..) (tf ..) (tb _)]; refine z _ _ _ fun i hi => ?_
    --> i : ℕ;  hi : i < gl (G p)
    --> ⊢ Jv e (fn (G r) (C r)) (fn (G s) (C s)) (bf (gs (G p) + i)) (bf (gs (G q) + j)) = 0
    rw [Jv_s e (tf ..) (tf ..) (tb _) (tb _), Jv4 _ _ _ (tb _) (tb _) (tf ..)]; refine z _ _ _ fun l hl => ?_
    --> l : ℕ;  hl : l < gl (G s)
    --> ⊢ Jv e (bf (gs (G p) + i)) (bf (gs (G q) + j)) (fn (G r) (C r)) (bf (gs (G s) + l)) = 0
    rw [J3 _ _ (tb _) (tb _) (tb _)]; refine z _ _ _ fun k hk => ?_
    --> k : ℕ;  hk : k < gl (G r)
    --> ⊢ Jv e (bf (gs (G p) + i)) (bf (gs (G q) + j)) (bf (gs (G r) + k)) (bf (gs (G s) + l)) = 0
    rw [← T0_eq, T0, hp i hi, hq j hj, hr k hk, hs l hl]
    exact sum_eq_zero fun d hd => if_pos (sum_eq_zero_iff.1 h d hd)
  --> h : ¬okt (G p % 11) (G q % 11) (G r % 11) (G s % 11) = 0
  --> h✝ : pcl e 2 (max p q) (min p q) ≤ pcl e 2 (max r s) (min r s)
  --> ⊢ F (max r s) (min r s) (max p q) (min p q) = Jv e (fn (G p) (C p)) (fn (G q) (C q)) (fn (G r) (C r)) (fn (G s) (C s))
  · rw [f, m (fun p => fn (G p) (C p)), Jv_s e (tf ..) (tf ..) (tf ..) (tf ..), m (fun p => fn (G p) (C p))]
  --> h : ¬okt (G p % 11) (G q % 11) (G r % 11) (G s % 11) = 0
  --> h✝ : ¬pcl e 2 (max p q) (min p q) ≤ pcl e 2 (max r s) (min r s)
  --> ⊢ F (max p q) (min p q) (max r s) (min r s) = Jv e (fn (G p) (C p)) (fn (G q) (C q)) (fn (G r) (C r)) (fn (G s) (C s))
  · rw [f, m (fun p => fn (G p) (C p)), Jv_s e (tf ..) (tf ..) (tf ..) (tf ..), m (fun p => fn (G p) (C p)), Jv_s e (tf ..) (tf ..) (tf ..) (tf ..)]
def SS (N : ℕ) (v : Space → ℝ) : Particles N := ⟨fun _ => 1, fun x => ∑ i, v (x i) + ∑ i, ∑ j ∈ Iio i, 1/‖x i-x j‖, Pauli 4⟩
lemma w_SS (N) {v} (h : Weight v) : Weight (SS N v).potential := by simp only [SS]; /-> ⊢ Weight fun x => ∑ i, v (x i) + ∑ i, ∑ j < i, 1 / ‖x i - x j‖ -/ fun_prop
end W
end
end

-- Module Ci
def Ci.Facts : Prop :=
  (∀ «a» : ℕ, «a» < Numerics.«MC» → (((Numerics.«ops» «a») < (Numerics.«cnum» (Numerics.«oty» «a»))) ∧ ((∀ «i» : ℕ, «i» < (Numerics.«cnum» (Numerics.«oty» «a»)) → ((0 : ℝ) < (Numerics.«gW» (Numerics.«oty» «a») «i» «i»))) ∧ (∀ «i» : ℕ, «i» < (Numerics.«gl» (Numerics.«og1» … (the rest restates the numerics in Lean)
section
noncomputable section
namespace W
open QM Finset Real Numerics CI
def ph (a : ℕ) := fn (og1 a) (oc1 a)
@[fun_prop] lemma trial_ph (a) : Trial (ph a) := trial_fn _ _
lemma ph_orb (H : Ci.Facts) : Orbitals MC ph := by
  refine ⟨fun _ _ => trial_ph _, fun a ha b hb => ?_⟩
  --> a : ℕ;  ha : a < MC;  b : ℕ;  hb : b < MC  ⊢ ∫ (y : Space), ph a y * ph b y = if a = b then 1 else 0
  have O := orbitals_of_gramSchmidt (M := gl (og1 a)) (n := cnum (oty a)) (b := fun i => bf (gs (og1 a)+i)) (U := gU (oty a)) (fun _ _ => trial_bf _)
    (fun p q => pm 0 (gs (og1 a)+p) (gs (og1 a)+q)) (cC (oty a)) (gW (oty a)) (fun _ _ _ _ => (pm0 _ _).symm)
    (fun j hj i h => by rw [gW, if_pos ⟨h, hj⟩]; first | rfl | simp only [og1, Finset.sum_range]) (fun i p => by rw [gU]) (H.1 a ha).2.1
  --> O : Orbitals (cnum (oty a)) (combine (gl (og1 a)) (fun i => bf (gs (og1 a) + i)) (gU (oty a)))
  have k (h : oty a = oty b) : ∫ y, ph a y*ph b y = if ops a = ops b then 1 else 0 := by
    rw [← O.overlap _ (H.1 a ha).1 _ (h ▸ (H.1 b hb).1)]; /-> ⊢ ∫ (y : Space), ph a y * ph b y = ∫ (y : Space), combine (gl (og1 a)) (fun i => bf (gs (og1 a) + i)) (gU (oty a)) (ops a) y * combine (gl (og1 a)) (fun i => bf (gs (og1 a) + i)) (gU (oty a)) (ops b) y -/ simp only [ph, fn, combine, oc1, og1, h]
  split_ifs with e
  --> e : a = b  ⊢ ∫ (y : Space), ph a y * ph b y = 1
  · rw [k (by rw [e])]; /-> ⊢ (if ops a = ops b then 1 else 0) = 1 -/ simp [e]
  --> e : ¬a = b  ⊢ ∫ (y : Space), ph a y * ph b y = 0
  rcases H.2.1 a ha b hb with h | h | h
  --> h : a = b
  · contradiction
  --> h : oty a = oty b ∧ ops a ≠ ops b
  · rw [k h.1, if_neg h.2]
  --> h : cm 0 a b = 0
  · rw [← h]; simp only [cm, pm0]; /-> ⊢ ∫ (y : Space), ph a y * ph b y = ∑ x ∈ range (gl (og1 a)), oc1 a x * ∑ x_1 ∈ range (gl (og1 b)), (∫ (x_2 : Space), bf (gs (og1 a) + x) x_2 * bf (gs (og1 b) + x_1) x_2) * oc1 b x_1 -/ exact iss (fun _ => trial_bf _) (fun _ => trial_bf _) ..
lemma hC_eq (a b) : hC a b = form₁ (pot 5) (ph a) (ph b) := by
  rw [ph, form_fn (trial_ph _)]; simp only [hC, cm, pm1 (j := 5) (by simp)]
  --> ⊢ ∑ x ∈ range (gl (og1 a)), oc1 a x * ∑ x_1 ∈ range (gl (og1 b)), (∫ (x_2 : Space), hb 5 (gs (og1 a) + x) x_2 * bf (gs (og1 b) + x_1) x_2) * oc1 b x_1 = ∫ (x : Space), hn 5 (og1 a) (oc1 a) x * ph b x
  exact (iss (fun _ => trial_hb _ _) (fun _ => trial_bf _) ..).symm
def DS (I : ℕ) := {p ∈ range (2*MC) | occ I p = 1}
lemma mDS (I p) : p ∈ DS I ↔ p<2*MC ∧ occ I p=1 := by simp [DS]
def CV : Vec := ∑ I ∈ range ND, dco I • basis (DS I)
lemma code_eq (I) : code I = ∑ p ∈ DS I, hsh p := by rw [DS, sum_filter, code]
lemma sgn_eq (I) {p} (h : p<2*MC) : phase p (DS I) = sgn I p := by
  rw [phase, prod_ite, prod_const_one, mul_one, prod_const, sgn, blw, ← card_filter]; congr 2; ext; simp [mDS]; /-> ⊢ (a✝ < 2 * MC ∧ occ I a✝ = 1) ∧ a✝ < p ↔ a✝ < p ∧ occ I a✝ = 1 -/ omega
lemma mis_eq (I p r J q s) : mis I p r J q s = 0 ↔ ((DS I).erase p).erase r = ((DS J).erase q).erase s := by
  rw [mis, sum_eq_zero_iff, Finset.ext_iff]; refine forall_congr' fun t => ?_
  --> t : ℕ
  --> ⊢ t ∈ range (2 * MC) → (if (if occ I t = 1 ∧ t ≠ p ∧ t ≠ r then 1 else 0) = if occ J t = 1 ∧ t ≠ q ∧ t ≠ s then 1 else 0 then 0 else 1) = 0 ↔ (t ∈ ((DS I).erase p).erase r ↔ t ∈ ((DS J).erase q).erase s)
  simp only [mem_erase, mDS, mem_range]; /-> ⊢ t < 2 * MC → … ↔ (t ≠ r ∧ t ≠ p ∧ t < 2 * MC ∧ occ I t = 1 ↔ t ≠ s ∧ t ≠ q ∧ t < 2 * MC ∧ occ J t = 1) -/ split_ifs <;> grind
lemma dbb {A B : Finset ℕ} (h : A ⊆ range (2*MC)) : dot (2*MC) (basis A) (basis B) = if A=B then 1 else 0 := by
  rw [dot_basis h, basis, Pi.single_apply]
lemma DS_sub (I) : DS I ⊆ range (2*MC) := filter_subset _ _
lemma collapse (K : ℕ) (f : ℕ → ℝ) (h : ∀ J<ND, f J ≠ 0 → K = J) : ∑ J ∈ range ND, f J = if K<ND then f K else 0 := by
  simp only [← mem_range]; rw [← sum_ite_eq]; refine sum_congr rfl fun J hJ => ?_
  --> J : ℕ;  hJ : J ∈ range ND  ⊢ f J = if K = J then f J else 0
  have := h J (mem_range.1 hJ); /-> this : f J ≠ 0 → K = J -/ grind
lemma d1 (H : Ci.Facts) (I) {p q} (hp : p<2*MC) (hq : q<2*MC) : dot (2*MC) (ann p (basis (DS I))) (ann q CV) =
    if occ I p=1 then (if slot (code I-hsh p+hsh q)<ND then am1 I p (slot (code I-hsh p+hsh q)) q else 0) else 0 := by
  by_cases o : occ I p=1; swap; /-> o : ¬occ I p = 1 -/ simp [ann_basis, mDS, o]
  --> o : occ I p = 1
  rw [if_pos o, ← collapse _ fun J => am1 I p J q]
  --> ⊢ ((dot (2 * MC)) ((ann p) (basis (DS I)))) ((ann q) CV) = ∑ J ∈ range ND, am1 I p J q
  · simp only [CV, map_sum]; refine sum_congr rfl fun J _ => ?_
    --> J : ℕ;  x✝ : J ∈ range ND
    --> ⊢ ((dot (2 * MC)) ((ann p) (basis (DS I)))) ((ann q) (dco J • basis (DS J))) = am1 I p J q
    by_cases o' : occ J q=1 <;> simp [ann_basis, mDS, o, o', hp, hq, am1, mis_eq, sgn_eq, dbb ((erase_subset _ _).trans (DS_sub I))]
    --> o' : occ J q = 1
    --> ⊢ (if (DS I).erase p = (DS J).erase q then dco J * (sgn J q * sgn I p) else 0) = if (DS I).erase p = (DS J).erase q then dco J * (sgn I p * sgn J q) else 0
    split_ifs <;> ring
  --> ⊢ ∀ J < ND, am1 I p J q ≠ 0 → slot (code I - hsh p + hsh q) = J
  · intro J hJ h
    --> J : ℕ;  hJ : J < ND;  h : am1 I p J q ≠ 0
    obtain ⟨a, b⟩ := (ite_ne_right_iff.1 h).1
    --> a : occ J q = 1;  b : mis I p p J q q = 0
    simp only [mis_eq, erase_idem] at b
    --> b : (DS I).erase p = (DS J).erase q
    convert (H.2.2.1 J hJ).1 using 2
    --> ⊢ code I - hsh p + hsh q = code J
    rw [code_eq, code_eq, ← sum_erase_add _ _ ((mDS I p).2 ⟨hp,o⟩), ← sum_erase_add _ _ ((mDS J q).2 ⟨hq,a⟩), b]; /-> ⊢ ∑ x ∈ (DS J).erase q, hsh x + hsh p - hsh p + hsh q = ∑ x ∈ (DS J).erase q, hsh x + hsh q -/ omega
lemma aa (I) {p r} (hp : p<2*MC) (hr : r<p) : ann r (ann p (basis (DS I))) =
    if occ I p=1 ∧ occ I r=1 then (sgn I p*sgn I r) • basis (((DS I).erase p).erase r) else 0 := by
  have : phase r ((DS I).erase p) = phase r (DS I) := prod_erase _ (if_neg (by omega))
  have h := hr.trans hp
  --> h : r < 2 * MC
  by_cases o : occ I p=1 <;> simp [ann_basis, mDS, o, hp, h, hr.ne, this, sgn_eq, smul_smul]
lemma d2 (H : Ci.Facts) (I) {p q r s} (hp : p<2*MC) (hq : q<2*MC) (hr : r<p) (hs : s<q) (o : occ I p=1 ∧ occ I r=1) :
    dot (2*MC) (ann r (ann p (basis (DS I)))) (ann s (ann q CV)) =
    if slot (code I-hsh p-hsh r+hsh q+hsh s)<ND then am2 I p r (slot (code I-hsh p-hsh r+hsh q+hsh s)) q s else 0 := by
  rw [← collapse _ fun J => am2 I p r J q s]
  --> ⊢ ((dot (2 * MC)) ((ann r) ((ann p) (basis (DS I))))) ((ann s) ((ann q) CV)) = ∑ J ∈ range ND, am2 I p r J q s
  · simp only [CV, map_sum]; refine sum_congr rfl fun J _ => ?_
    --> J : ℕ;  x✝ : J ∈ range ND  ⊢ … ((ann s) ((ann q) (dco J • basis (DS J)))) = am2 I p r J q s
    simp only [map_smul, aa I hp hr, aa J hq hs, if_pos o, am2, ← and_assoc, mis_eq]
    --> ⊢ dco J • ((sgn I p * sgn I r) • (dot (2 * MC)) (basis (((DS I).erase p).erase r))) (if occ J q = 1 ∧ occ J s = 1 then (sgn J q * sgn J s) • basis (((DS J).erase q).erase s) else 0) = if (occ J q = 1 ∧ occ J s = 1) ∧ ((DS I).erase p).erase r = ((DS J).erase q).erase s then dco J * (sgn I p * sgn I r * (sgn J q * sgn J s)) else 0
    by_cases o' : occ J q=1 ∧ occ J s=1 <;> simp [o', dbb ((erase_subset _ _).trans ((erase_subset _ _).trans (DS_sub I)))]
    --> o' : occ J q = 1 ∧ occ J s = 1
    --> ⊢ (if … then dco J * (sgn J q * sgn J s * (sgn I p * sgn I r)) else 0) = if ((DS I).erase p).erase r = ((DS J).erase q).erase s then … else 0
    split_ifs <;> ring
  --> ⊢ ∀ J < ND, am2 I p r J q s ≠ 0 → slot (code I - hsh p - hsh r + hsh q + hsh s) = J
  · intro J hJ h
    --> J : ℕ;  hJ : J < ND;  h : am2 I p r J q s ≠ 0
    obtain ⟨a, c, b⟩ := (ite_ne_right_iff.1 h).1
    --> a : occ J q = 1;  c : occ J s = 1;  b : mis I p r J q s = 0
    simp only [mis_eq] at b
    --> b : ((DS I).erase p).erase r = ((DS J).erase q).erase s
    convert (H.2.2.1 J hJ).1 using 2
    --> ⊢ code I - hsh p - hsh r + hsh q + hsh s = code J
    rw [code_eq, code_eq, ← sum_erase_add _ _ ((mDS I p).2 ⟨hp,o.1⟩), ← sum_erase_add _ _ ((mDS J q).2 ⟨hq,a⟩),
      ← sum_erase_add ((DS I).erase p) _ (a := r) (by simp [mDS]; omega), ← sum_erase_add ((DS J).erase q) _ (a := s) (by simp [mDS]; omega), b]; /-> ⊢ ∑ x ∈ ((DS J).erase q).erase s, hsh x + hsh r + hsh p - hsh p - hsh r + hsh q + hsh s = ∑ x ∈ ((DS J).erase q).erase s, hsh x + hsh s + hsh q -/ omega
lemma tri (n) (f g : ℕ → ℕ → ℝ) (h : ∀ p r, f r p = -f p r) :
    ∑ p ∈ range n, ∑ r ∈ range n, g p r*f p r = ∑ p ∈ range n, ∑ r ∈ range p, (g p r-g r p)*f p r := by
  induction n with
  --> ⊢ ∑ p ∈ range 0, ∑ r ∈ range 0, g p r * f p r = ∑ p ∈ range 0, ∑ r ∈ range p, (g p r - g r p) * f p r
  | zero => simp
  | succ n ih =>
    --> ih : ∑ p ∈ range n, ∑ r ∈ range n, g p r * f p r = ∑ p ∈ range n, ∑ r ∈ range p, (g p r - g r p) * f p r
    --> ⊢ ∑ p ∈ range (n + 1), ∑ r ∈ range (n + 1), g p r * f p r = ∑ p ∈ range (n + 1), …
    have : f n n = 0 := by linarith [h n n]
    simp only [sum_range_succ, sum_add_distrib, ih, this, sub_mul (g n _), sum_sub_distrib]
    --> ⊢ ∑ p ∈ range n, … + ∑ r ∈ range n, g n r * f n r + (∑ x ∈ range n, g x n * f x n + g n n * 0) = ∑ p ∈ range n, ∑ r ∈ range p, (g p r - g r p) * f p r + (∑ x ∈ range n, g n x * f n x - ∑ x ∈ range n, g x n * f n x)
    rw [sum_congr rfl (f := fun p => g p n*f p n) fun p _ => by rw [h n p]]; simp; /-> ⊢ … + -∑ x ∈ range n, g x n * f n x = … -/ ring
def GG (e : F4) (p q r s : ℕ) := if p%2=q%2 ∧ r%2=s%2 then e (p/2) (q/2) (r/2) (s/2) else 0
def CE (e : F4) : ℝ := ∑ I ∈ range ND, dco I * ∑ p ∈ range (2*MC), if occ I p=1 then
  (∑ q ∈ range (2*MC), if slot (code I-hsh p+hsh q)<ND then (if p%2=q%2 then hC (p/2) (q/2) else 0)*am1 I p (slot (code I-hsh p+hsh q)) q else 0) +
  ∑ r ∈ range p, if occ I r=1 then ∑ q ∈ range (2*MC), if (∑ s ∈ range q, if slot (code I-hsh p-hsh r+hsh q+hsh s)<ND then 1 else 0) ≠ 0 then
    ∑ s ∈ range q, if slot (code I-hsh p-hsh r+hsh q+hsh s)<ND then (GG e p q r s-GG e p s r q)*am2 I p r (slot (code I-hsh p-hsh r+hsh q+hsh s)) q s else 0 else 0 else 0 else 0
def EC (p q r s : ℕ) := Jv 1 (ph p) (ph q) (ph r) (ph s)
lemma ciA_eq (H : Ci.Facts) : ∃ e : F4, (∀ p<MC, ∀ q<MC, ∀ r<MC, ∀ s<MC, e p q r s = EC p q r s) ∧
    ciA 0 = max (CE e - par 1*∑ I ∈ range ND, dco I^2) (2*∑ a ∈ range 4, hC a a + ∑ a ∈ range 4, ∑ b ∈ range 4, (2*e a a b b-e a b a b) - par 2) := by
  unfold ciA
  extract_lets -merge bT rT rG aF aK aT A g bF bK bT' B cF cK cT D dF dK dT E eF eK eT F e
  --> bT : ℕ → ℕ → ℕ → ℕ → ℕ → ℝ;  rT rG : ℕ → ℕ → ℕ → ℕ → ℕ → ℕ → ℝ;  aF : ℕ → ℕ → ℕ → ℕ → ℝ;  aK : ℕ → ℕ
  --> aT : ℕ → ℝ;  A g bF : ℕ → ℕ → ℕ → ℕ → ℝ;  bK : ℕ → ℕ;  bT' : ℕ → ℝ;  B cF : ℕ → ℕ → ℕ → ℕ → ℝ
  --> cK : ℕ → ℕ;  cT : ℕ → ℝ;  D dF : ℕ → ℕ → ℕ → ℕ → ℝ;  dK : ℕ → ℕ;  dT : ℕ → ℝ
  --> E eF : ℕ → ℕ → ℕ → ℕ → ℝ;  eK : ℕ → ℕ;  eT : ℕ → ℝ;  F e gg✝ : ℕ → ℕ → ℕ → ℕ → ℝ
  --> t2✝ : ℕ → ℕ → ℕ → ℕ → ℕ → ℕ → ℝ;  t1✝ : ℕ → ℕ → ℕ → ℕ → ℝ  ⊢ (long)
  refine ⟨e, fun p hp q hq r hr s hs => ?_, rfl⟩
  --> p : ℕ;  hp : p < MC;  q : ℕ;  hq : q < MC;  r : ℕ;  hr : r < MC;  s : ℕ;  hs : s < MC
  --> ⊢ e p q r s = EC p q r s
  exact chain 1 og1 oc1 A B D E F (fun p q r s => memo_eq (aK _) aF p q r s) (fun p q r s => memo_eq (bK _) bF p q r s) (fun p q r s => memo_eq (cK _) cF p q r s)
    (fun p q r s => memo_eq (dK _) dF p q r s) (fun p q r s => memo_eq (eK _) eF p q r s) (H.1 p hp).2.2 (H.1 q hq).2.2 (H.1 r hr).2.2 (H.1 s hs).2.2
lemma CE_eq (H : Ci.Facts) {e : F4} (he : ∀ p<MC, ∀ q<MC, ∀ r<MC, ∀ s<MC, e p q r s = EC p q r s) :
    CI.element (2*MC) (·%2) 0 (fun p q => hC (p/2) (q/2)) (fun p q r s => EC (p/2) (q/2) (r/2) (s/2)) CV CV = CE e := by
  trans ∑ I ∈ range ND, dco I * CI.element (2*MC) (·%2) 0 (fun p q => hC (p/2) (q/2)) (fun p q r s => EC (p/2) (q/2) (r/2) (s/2)) (basis (DS I)) CV
  --> ⊢ … = ∑ I ∈ range ND, dco I * element (2 * MC) (fun x => x % 2) 0 (fun p q => hC (p / 2) (q / 2)) (fun p q r s => EC (p / 2) (q / 2) (r / 2) (s / 2)) (basis (DS I)) CV
  · simp only [CI.element, zero_mul, zero_add]
    generalize hv : CV = v
    --> v : Vec;  hv : CV = v  ⊢ (long)
    have : ∀ (T : Module.End ℝ Vec) w, dot (2*MC) (T v) w = ∑ I ∈ range ND, dco I * dot (2*MC) (T (basis (DS I))) w := by simp [← hv, CV]
    have t2 := fun r p => this (ann r * ann p); simp only [Module.End.mul_apply] at t2
    --> t2 : ∀ (r p : ℕ) (w : Vec), ((dot (2 * MC)) ((ann r) ((ann p) v))) w = ∑ x ∈ range ND, dco x * ((dot (2 * MC)) ((ann r) ((ann p) (basis (DS x))))) w
    --> ⊢ (long)
    simp only [t2, this, mul_add, sum_add_distrib, ← mul_div_assoc, ← sum_div, mul_sum, mul_left_comm _ (dco _), sum_comm (s := range (2*MC)) (t := range ND)]
  --> ⊢ ∑ I ∈ range ND, dco I * element (2 * MC) (fun x => x % 2) 0 (fun p q => hC (p / 2) (q / 2)) … (basis (DS I)) CV = CE e
  refine sum_congr rfl fun I _ => ?_; congr 1
  --> I : ℕ;  x✝ : I ∈ range ND  ⊢ (long)
  let f := fun p r q s => dot (2*MC) (ann r (ann p (basis (DS I)))) (ann s (ann q CV))
  have sy (p q r s) : GG EC r s p q = GG EC p q r s := by
    simp only [GG, and_comm]; congr 1; /-> ⊢ EC (r / 2) (s / 2) (p / 2) (q / 2) = EC (p / 2) (q / 2) (r / 2) (s / 2) -/ exact Jv_s 1 (trial_ph _) (trial_ph _) (trial_ph _) (trial_ph _)
  have : ∑ p ∈ range (2*MC), ∑ q ∈ range (2*MC), ∑ r ∈ range (2*MC), ∑ s ∈ range (2*MC), GG EC p q r s*f p r q s =
      2*∑ p ∈ range (2*MC), ∑ r ∈ range p, ∑ q ∈ range (2*MC), ∑ s ∈ range q, (GG EC p q r s-GG EC p s r q)*f p r q s := by
    have sw (g : F4) (a b : ℕ → ℕ) : ∑ p ∈ range (2*MC), ∑ r ∈ range (a p), ∑ q ∈ range (2*MC), ∑ s ∈ range (b q), g p r q s = ∑ q ∈ range (2*MC), ∑ s ∈ range (b q), ∑ p ∈ range (2*MC), ∑ r ∈ range (a p), g p r q s := by
      rw [sum_congr rfl fun _ _ => sum_comm, sum_comm]; sc1; /-> x✝ : x✝¹ ∈ range (2 * MC)  ⊢ ∑ x ∈ range (2 * MC), ∑ x_1 ∈ range (a x), ∑ s ∈ range (b x✝¹), g x x_1 x✝¹ s = ∑ s ∈ range (b x✝¹), ∑ p ∈ range (2 * MC), ∑ r ∈ range (a p), g p r x✝¹ s -/ rw [sum_congr rfl fun _ _ => sum_comm, sum_comm]
    rw [sum_congr rfl fun _ _ => sum_comm]
    --> ⊢ ∑ x ∈ range (2 * MC), ∑ y ∈ range (2 * MC), ∑ x_1 ∈ range (2 * MC), ∑ s ∈ range (2 * MC), GG EC x x_1 y s * f x y x_1 s = …
    rw [sum_congr rfl fun p _ => sum_congr rfl fun r _ => tri _ (f p r) (fun q s => GG EC p q r s) fun q s => by simp only [f, ann_ann q s, map_neg]]
    --> ⊢ ∑ p ∈ range (2 * MC), ∑ r ∈ range (2 * MC), ∑ p_1 ∈ range (2 * MC), ∑ r_1 ∈ range p_1, (GG EC p p_1 r r_1 - GG EC p r_1 r p_1) * f p r p_1 r_1 = …
    rw [sw _ (fun _ => 2*MC) fun q => q, sw _ (fun q => q) fun q => q]
    --> ⊢ ∑ q ∈ range (2 * MC), ∑ s ∈ range q, ∑ p ∈ range (2 * MC), ∑ r ∈ range (2 * MC), … = 2 * ∑ q ∈ range (2 * MC), ∑ s ∈ range q, ∑ p ∈ range (2 * MC), ∑ r ∈ range p, (GG EC p q r s - GG EC p s r q) * f p r q s
    simp only [mul_sum]; refine sum_congr rfl fun q _ => sum_congr rfl fun s _ => ?_
    --> q : ℕ;  x✝¹ : q ∈ range (2 * MC);  s : ℕ;  x✝ : s ∈ range q
    --> ⊢ … = ∑ x ∈ range (2 * MC), ∑ i ∈ range x, 2 * ((GG EC x q i s - GG EC x s i q) * f x i q s)
    rw [tri _ (fun p r => f p r q s) _ fun p r => by simp only [f, ann_ann p r, map_neg, LinearMap.neg_apply]]
    --> ⊢ ∑ p ∈ range (2 * MC), ∑ r ∈ range p, (GG EC p q r s - GG EC p s r q - (GG EC r q p s - GG EC r s p q)) * f p r q s = …
    refine sum_congr rfl fun p _ => sum_congr rfl fun r _ => ?_; rw [sy p q r s, sy p s r q]; /-> p : ℕ;  x✝¹ : p ∈ range (2 * MC);  r : ℕ;  x✝ : r ∈ range p  ⊢ (GG EC p q r s - GG EC p s r q - (GG EC p s r q - GG EC p q r s)) * f p r q s = 2 * ((GG EC p q r s - GG EC p s r q) * f p r q s) -/ ring
  rw [CI.element]; erw [this]
  rw [zero_mul, zero_add, mul_div_cancel_left₀ _ two_ne_zero, ← sum_add_distrib]
  refine sum_congr rfl fun p hp => ?_; rw [mem_range] at hp
  --> p : ℕ;  hp : p < 2 * MC  ⊢ (long)
  by_cases o : occ I p=1; swap; /-> o : ¬occ I p = 1  ⊢ (long) -/ simp [f, ann_basis, mDS, o]
  --> o : occ I p = 1  ⊢ (long)
  rw [if_pos o]; congr 1
  --> ⊢ ∑ q ∈ range (2 * MC), (if p % 2 = q % 2 then hC (p / 2) (q / 2) else 0) * ((dot (2 * MC)) ((ann p) (basis (DS I)))) ((ann q) CV) = ∑ q ∈ range (2 * MC), if slot (code I - hsh p + hsh q) < ND then (if p % 2 = q % 2 then hC (p / 2) (q / 2) else 0) * am1 I p (slot (code I - hsh p + hsh q)) q else 0
  · exact sum_congr rfl fun q hq => by rw [d1 H I hp (mem_range.1 hq), if_pos o, mul_ite, mul_zero]
  refine sum_congr rfl fun r hr => ?_; rw [mem_range] at hr
  --> r : ℕ;  hr : r < p
  --> ⊢ ∑ q ∈ range (2 * MC), ∑ s ∈ range q, (GG EC p q r s - GG EC p s r q) * f p r q s = if occ I r = 1 then ∑ q ∈ range (2 * MC), if (∑ s ∈ range q, if slot (code I - hsh p - hsh r + hsh q + hsh s) < ND then 1 else 0) ≠ 0 then ∑ s ∈ range q, if slot (code I - hsh p - hsh r + hsh q + hsh s) < ND then (GG e p q r s - GG e p s r q) * am2 I p r (slot (code I - hsh p - hsh r + hsh q + hsh s)) q s else 0 else 0 else 0
  by_cases o' : occ I r=1; swap; /-> o' : ¬occ I r = 1 -/ simp [f, aa I hp hr, o']
  --> o' : occ I r = 1
  rw [if_pos o']; refine sum_congr rfl fun q hq => ?_; rw [mem_range] at hq
  --> q : ℕ;  hq : q < 2 * MC
  --> ⊢ ∑ s ∈ range q, (GG EC p q r s - GG EC p s r q) * f p r q s = if (∑ s ∈ range q, if slot (code I - hsh p - hsh r + hsh q + hsh s) < ND then 1 else 0) ≠ 0 then ∑ s ∈ range q, if slot (code I - hsh p - hsh r + hsh q + hsh s) < ND then (GG e p q r s - GG e p s r q) * am2 I p r (slot (code I - hsh p - hsh r + hsh q + hsh s)) q s else 0 else 0
  rw [ite_eq_left_iff.2 fun h => (sum_eq_zero fun s hs => if_neg (by simpa using sum_eq_zero_iff.1 (not_not.1 h) s hs)).symm]
  --> ⊢ … = ∑ x ∈ range q, if slot (code I - hsh p - hsh r + hsh q + hsh x) < ND then (GG e p q r x - GG e p x r q) * am2 I p r (slot (code I - hsh p - hsh r + hsh q + hsh x)) q x else 0
  refine sum_congr rfl fun s hs => ?_; rw [mem_range] at hs
  --> s : ℕ;  hs : s < q
  --> ⊢ … = if slot (code I - hsh p - hsh r + hsh q + hsh s) < ND then (GG e p q r s - GG e p s r q) * am2 I p r (slot (code I - hsh p - hsh r + hsh q + hsh s)) q s else 0
  simp only [f]; rw [d2 H I hp hq hr hs ⟨o,o'⟩, mul_ite, mul_zero]
  --> ⊢ (if … then (GG EC p q r s - GG EC p s r q) * … else 0) = if slot (code I - hsh p - hsh r + hsh q + hsh s) < ND then (GG e p q r s - GG e p s r q) * am2 I p r (slot (code I - hsh p - hsh r + hsh q + hsh s)) q s else 0
  simp (disch := omega) only [GG, he]
lemma el_SS (N) {v} (h : Weight v) : Elements (form (SS N v)) 0 (form₁ v) fun ρ σ => ∫ y, ∫ z, ρ y*σ z*(1/‖y-z‖) :=
  elements_form (fun _ => rfl) ⟨fun x => by simp [SS], fun y z => by rw [norm_sub_rev], h, by intros; /-> i✝ j✝ : Fin n✝  ⊢ Weight fun x => 1 / ‖x i✝ - x j✝‖ -/ fun_prop⟩
lemma ci_up (H : Ci.Facts) : ∃ ψ, Trial ψ ∧ Pauli 4 ψ ∧ (SS 8 (pot 5)).energy ψ < par 1*∫ x, ψ x^2 := by
  have O := CI.SpinOrbitals.interleave (φ := fun _ => ph) fun _ _ => ph_orb H
  --> O : CI.SpinOrbitals (2 * MC) (fun x => x % 2) fun p => ph (p / 2)
  have m : CV ∈ sector (2*MC) (·%2) 4 4 := Submodule.sum_mem _ fun I hI => Submodule.smul_mem _ _ <| basis_mem <| by
    --> I : ℕ;  hI : I ∈ range ND
    --> ⊢ DS I ⊆ range (2 * MC) ∧ #(DS I) = 4 + 4 ∧ #({p ∈ DS I | p % 2 = 0}) = 4 ∧ #({p ∈ DS I | p % 2 = 1}) = 4
    obtain ⟨-, a, b⟩ := H.2.2.1 I (mem_range.1 hI)
    --> a : (∑ p ∈ range (2 * MC), if occ I p = 1 ∧ p % 2 = 0 then 1 else 0) = 4
    --> b : (∑ p ∈ range (2 * MC), if occ I p = 1 ∧ p % 2 = 1 then 1 else 0) = 4
    rw [← card_filter, ← filter_filter] at a b
    --> a : #({i ∈ {i ∈ range (2 * MC) | occ I i = 1} | i % 2 = 0}) = 4
    --> b : #({i ∈ {i ∈ range (2 * MC) | occ I i = 1} | i % 2 = 1}) = 4
    refine ⟨DS_sub I, ?_, a, b⟩
    --> ⊢ #(DS I) = 4 + 4
    rw [← card_filter_add_card_filter_not (fun p => p%2=0)]; simp only [Nat.mod_two_not_eq_zero]; /-> ⊢ #({p ∈ DS I | p % 2 = 0}) + #({x ∈ DS I | x % 2 = 1}) = 4 + 4 -/ exact congrArg₂ (·+·) a b
  refine ⟨wave 8 4 _ _ _ CV, trial_wave O, pauli_wave, ?_⟩
  --> ⊢ (SS 8 (pot 5)).energy (wave 8 4 (2 * MC) (fun x => x % 2) (fun p => ph (p / 2)) CV) < par 1 * ∫ (x : Fin 8 → Space), wave 8 4 (2 * MC) (fun x => x % 2) (fun p => ph (p / 2)) CV x ^ 2
  obtain ⟨e, he, h⟩ := ciA_eq H
  --> e : F4;  he : ∀ p < MC, ∀ q < MC, ∀ r < MC, ∀ s < MC, e p q r s = EC p q r s
  --> h : ciA 0 = max (CE e - par 1 * ∑ I ∈ range ND, dco I ^ 2) (2 * ∑ a ∈ range 4, hC a a + ∑ a ∈ range 4, ∑ b ∈ range 4, (2 * e a a b b - e a b a b) - par 2)
  have l := (max_lt_iff.1 (h ▸ H.2.2.2.1.2)).1
  --> l : CE e - par 1 * ∑ I ∈ range ND, dco I ^ 2 < 0
  have n : dot (2*MC) CV CV = ∑ I ∈ range ND, dco I^2 := by
    simp only [CV, map_sum, LinearMap.sum_apply, map_smul, LinearMap.smul_apply, dbb (DS_sub _)]
    --> ⊢ (∑ x ∈ range ND, dco x • ∑ x_1 ∈ range ND, dco x_1 • if DS x_1 = DS x then 1 else 0) = ∑ I ∈ range ND, dco I ^ 2
    refine sum_congr rfl fun I hI => ?_
    --> I : ℕ;  hI : I ∈ range ND
    --> ⊢ (dco I • ∑ x ∈ range ND, dco x • if DS x = DS I then 1 else 0) = dco I ^ 2
    rw [sum_eq_single_of_mem I hI]; /-> ⊢ (dco I • dco I • if DS I = DS I then 1 else 0) = dco I ^ 2 -/ simp [sq]
    --> ⊢ ∀ b ∈ range ND, b ≠ I → (dco b • if DS b = DS I then 1 else 0) = 0
    intro J hJ ne; rw [if_neg]; /-> J : ℕ;  hJ : J ∈ range ND;  ne : J ≠ I  ⊢ dco J • 0 = 0 -/ simp
    --> J : ℕ;  hJ : J ∈ range ND;  ne : J ≠ I  ⊢ ¬DS J = DS I
    intro h; apply ne; /-> h : DS J = DS I  ⊢ J = I -/ rw [← (H.2.2.1 I (mem_range.1 hI)).1, ← (H.2.2.1 J (mem_range.1 hJ)).1, code_eq, code_eq, h]
  simp only [sq]
  --> ⊢ … < par 1 * ∫ (x : Fin 8 → Space), … * wave 8 4 (2 * MC) (fun x => x % 2) (fun p => ph (p / 2)) CV x
  rw [← form_self, element_wave (el_SS 8 (by fun_prop)) O rfl m m, overlap_wave O rfl m m, n]
  --> ⊢ element (2 * MC) (fun x => x % 2) 0 (fun p q => form₁ (pot 5) (ph (p / 2)) (ph (q / 2))) (fun p q r s => ∫ (y : Space) (z : Space), (ph (p / 2) * ph (q / 2)) y * (ph (r / 2) * ph (s / 2)) z * (1 / ‖y - z‖)) CV CV < par 1 * ∑ I ∈ range ND, dco I ^ 2
  rw [← CE_eq H he] at l; simp only [hC_eq] at l; /-> l : element (2 * MC) (fun x => x % 2) 0 (fun p q => form₁ (pot 5) (ph (p / 2)) (ph (q / 2))) (fun p q r s => EC (p / 2) (q / 2) (r / 2) (s / 2)) CV CV - par 1 * ∑ I ∈ range ND, dco I ^ 2 < 0 -/ exact sub_neg.1 l
lemma hf_num (H : Ci.Facts) : 2*∑ a ∈ range 4, hC a a + ∑ a ∈ range 4, ∑ b ∈ range 4, (2*EC a a b b-EC a b a b) < par 2 := by
  obtain ⟨e, he, h⟩ := ciA_eq H
  --> e : F4;  he : ∀ p < MC, ∀ q < MC, ∀ r < MC, ∀ s < MC, e p q r s = EC p q r s
  --> h : ciA 0 = max (CE e - par 1 * ∑ I ∈ range ND, dco I ^ 2) (2 * ∑ a ∈ range 4, hC a a + ∑ a ∈ range 4, ∑ b ∈ range 4, (2 * e a a b b - e a b a b) - par 2)
  have l := (max_lt_iff.1 (h ▸ H.2.2.2.1.2)).2
  --> l : 2 * ∑ a ∈ range 4, hC a a + ∑ a ∈ range 4, ∑ b ∈ range 4, (2 * e a a b b - e a b a b) - par 2 < 0
  have := H.2.2.2.1.1
  --> this : 4 ≤ MC
  refine lt_of_eq_of_lt ?_ (sub_neg.1 l); congr 1
  --> ⊢ … = ∑ a ∈ range 4, ∑ b ∈ range 4, (2 * e a a b b - e a b a b)
  refine sum_congr rfl fun a ha => sum_congr rfl fun b hb => ?_; rw [mem_range] at ha hb
  --> a : ℕ;  ha : a < 4;  b : ℕ;  hb : b < 4  ⊢ 2 * EC a a b b - EC a b a b = 2 * e a a b b - e a b a b
  simp (disch := omega) only [he]
end W
end
end

-- Module One
def One.Facts : Prop :=
  ((Numerics.psd (91 : ℕ) fun «a» «b» : ℕ => (Numerics.«aH» (1 : ℕ) «a» «b»)) ∧ (Numerics.psd (91 : ℕ) fun «a» «b» : ℕ => (Numerics.«aR» (1 : ℕ) «a» «b»))) ∧
  ((Numerics.psd (91 : ℕ) fun «a» «b» : ℕ => (Numerics.«aH» (2 : ℕ) «a» «b»)) ∧ (Numerics.psd (91 : ℕ) fun «a» «b» : … (the rest restates the numerics in Lean)
section
noncomputable section
namespace W
open QM Finset Real Numerics
def ip (f g : Space → ℝ) := ∫ x, f x * g x
lemma ip_comm (f g) : ip f g = ip g f := by simp only [ip, mul_comm]
def cmb (n : ℕ) (c : ℕ → ℝ) (f : ℕ → Space → ℝ) (x : Space) := ∑ i ∈ range n, c i * f i x
lemma trial_cmb {f : ℕ → Space → ℝ} (h : ∀ i, Trial (f i)) (n c) : Trial (cmb n c f) := by unfold cmb; fun_prop
lemma ip_l {f : ℕ → Space → ℝ} {u} (h : ∀ i, Trial (f i)) (hu : Trial u) (n c) : ip (cmb n c f) u = ∑ i ∈ range n, c i * ip (f i) u := isum h hu n c
lemma ip_r {f : ℕ → Space → ℝ} {u} (h : ∀ i, Trial (f i)) (hu : Trial u) (n c) : ip u (cmb n c f) = ∑ i ∈ range n, ip u (f i) * c i := by
  simp only [ip_comm u, ip_l h hu, mul_comm]
lemma ip_q {f g : ℕ → Space → ℝ} (h : ∀ i, Trial (f i)) (hg : ∀ i, Trial (g i)) (n c) :
    quad n (fun a b => ip (f a) (g b)) c = ip (cmb n c f) (cmb n c g) :=
  (integral_sum_mul_sum _ _ _ _ fun _ _ _ _ => by fun_prop).symm
lemma ip_sub {f g u} (h : Trial f) (hg : Trial g) (hu : Trial u) : ip (fun x => f x - g x) u = ip f u - ip g u := by
  simp only [ip, sub_mul]; isplit
lemma ip_sub' {f g u} (h : Trial f) (hg : Trial g) (hu : Trial u) : ip u (fun x => f x - g x) = ip u f - ip u g := by
  simp only [ip, mul_sub]; isplit
lemma form_ff {u} (hu : Trial u) (j a) : form₁ (pot j) (ff a) u = ip (hf j a) u := form_fn hu _ _ _

lemma cutoff {b} (hb : 0≤b) (C) {u : Space → ℝ} (hu : Test u) : ∃ χ : Space → ℝ, χ = (fun x => 2*ga b C x - ga b C x^2) ∧
    Test (fun x => χ x * u x) ∧ ∫ x, gradSq (fun x => χ x * u x) x ≤ (∫ x, gradSq u x) + 4*b * ∫ x, u x^2 := by
  refine ⟨_, rfl, ?_⟩
  --> ⊢ (Test fun x => (2 * ga b C x - ga b C x ^ 2) * u x) ∧ ∫ (x : Space), gradSq (fun x => (2 * ga b C x - ga b C x ^ 2) * u x) x ≤ …
  have sm : ContDiff ℝ (⊤:ℕ∞) (ga b C) := by unfold ga; simp only [nsq]; /-> ⊢ ContDiff ℝ ↑⊤ fun x => rexp (-b * ((x - ax C).ofLp 0 ^ 2 + (x - ax C).ofLp 1 ^ 2 + (x - ax C).ofLp 2 ^ 2)) -/ fun_prop
  have df : Differentiable ℝ (ga b C) := sm.differentiable (by simp)
  have d (k x) : pd (unit k) (ga b C) x = -2*b*(x k - ax C k) * ga b C x := by
    have : ga b C = gto b (ax C) 0 := by ext x; /-> ⊢ ga b C x = gto b (ax C) 0 x -/ simp [ga, gto]
    rw [this, pd_gto]; /-> ⊢ (fun x => ↑(0 k) * gto b (ax C) (Function.update 0 k (0 k - 1)) x - 2 * b * gto b (ax C) (Function.update 0 k (0 k + 1)) x) x = -2 * b * (x.ofLp k - (ax C).ofLp k) * gto b (ax C) 0 x -/ fin_cases k <;> simp [gto, Fin.prod_univ_three] <;> ring
  have tg := temp_ga hb C
  --> tg : Tempered (ga b C)
  set χ := fun x => 2*ga b C x - ga b C x^2 with hχ
  have sχ : ContDiff ℝ (⊤:ℕ∞) χ := by fun_prop
  have T : Test (fun x => χ x * u x) := ⟨sχ.mul hu.1, hu.2.mul_left⟩
  have d1 (k) : pd (unit k) χ = fun x => -4*b*(x k - ax C k) * (ga b C x - ga b C x^2) := by
    ext x; simp (disch := fun_prop) only [hχ, pd_sub, pd_const_mul, pd_pow, d]; /-> x : Space  ⊢ 2 * (-2 * b * (x.ofLp k - (ax C).ofLp k) * ga b C x) - ↑2 * ga b C x ^ (2 - 1) * (-2 * b * (x.ofLp k - (ax C).ofLp k) * ga b C x) = … -/ ring
  have d2 (k x) : pd (unit k) (pd (unit k) χ) x = -4*b*(ga b C x - ga b C x^2) + 8*b^2*(x k - ax C k)^2*(ga b C x - 2*ga b C x^2) := by
    rw [d1]; simp (disch := fun_prop) only [pd_sub, pd_mul, pd_const, pd_pow, pd_coord, d]; simp [unit]; /-> ⊢ -(4 * b * (x.ofLp k - (ax C).ofLp k) * (-(2 * b * (x.ofLp k - (ax C).ofLp k) * ga b C x) + 2 * ga b C x * (2 * b * (x.ofLp k - (ax C).ofLp k) * ga b C x))) = … -/ ring
  refine ⟨T, ?_⟩
  --> ⊢ ∫ (x : Space), gradSq (fun x => (2 * ga b C x - ga b C x ^ 2) * u x) x ≤ (∫ (x : Space), gradSq u x) + 4 * b * ∫ (x : Space), u x ^ 2
  unfold gradSq
  --> ⊢ ∫ (x : Space), ∑ k, pd (unit k) … x ^ 2 ≤ (∫ (x : Space), ∑ k, pd (unit k) u x ^ 2) + 4 * b * ∫ (x : Space), u x ^ 2
  rw [integral_finsetSum _ fun _ _ => by generalize (fun x => χ x * u x) = w at T; /-> x✝¹ : Fin 3;  x✝ : x✝¹ ∈ univ;  w : Space → ℝ;  T : Test w  ⊢ Integrable (fun x => pd (unit x✝¹) w x ^ 2) volume -/ fun_prop]
  --> ⊢ ∑ i, ∫ (a : Space), pd (unit i) … a ^ 2 ≤ …
  rw [sum_congr rfl fun k _ => integral_pd_mul_sq sχ hu (unit k)]; simp only [d2]
  --> ⊢ ∑ x, ((∫ (x_1 : Space), χ x_1 ^ 2 * pd (unit x) u x_1 ^ 2) - ∫ (x_1 : Space), χ x_1 * (-4 * b * (ga b C x_1 - ga b C x_1 ^ 2) + 8 * b ^ 2 * (x_1.ofLp x - (ax C).ofLp x) ^ 2 * (ga b C x_1 - 2 * ga b C x_1 ^ 2)) * u x_1 ^ 2) ≤ …
  simp only [hχ]
  --> ⊢ ∑ x, ((∫ (x_1 : Space), (2 * ga b C x_1 - ga b C x_1 ^ 2) ^ 2 * pd (unit x) u x_1 ^ 2) - ∫ (x_1 : Space), (2 * ga b C x_1 - ga b C x_1 ^ 2) * … * u x_1 ^ 2) ≤ …
  rw [sum_congr rfl fun k _ => (integral_sub (by fun_prop) (by fun_prop)).symm, ← integral_finsetSum _ fun _ _ => by fun_prop]
  --> ⊢ ∫ (a : Space), ∑ i, ((2 * ga b C a - ga b C a ^ 2) ^ 2 * pd (unit i) u a ^ 2 - (2 * ga b C a - ga b C a ^ 2) * (-4 * b * (ga b C a - ga b C a ^ 2) + 8 * b ^ 2 * (a.ofLp i - (ax C).ofLp i) ^ 2 * (ga b C a - 2 * ga b C a ^ 2)) * u a ^ 2) ∂volume ≤ …
  ijoin
  --> ⊢ … ≤ ∫ (a : Space), ∑ k, pd (unit k) u a ^ 2 + 4 * b * u a ^ 2
  refine integral_mono (by fun_prop) (by fun_prop) fun x => ?_
  --> x : Space
  --> ⊢ ∑ i, ((2 * ga b C x - ga b C x ^ 2) ^ 2 * pd (unit i) u x ^ 2 - (2 * ga b C x - ga b C x ^ 2) * (-4 * b * (ga b C x - ga b C x ^ 2) + 8 * b ^ 2 * (x.ofLp i - (ax C).ofLp i) ^ 2 * (ga b C x - 2 * ga b C x ^ 2)) * u x ^ 2) ≤ ∑ k, pd (unit k) u x ^ 2 + 4 * b * u x ^ 2
  have g0 : 0 < ga b C x := exp_pos _
  have t0 : 0 ≤ b*‖x-ax C‖^2 := by positivity
  have g1 : (b*‖x-ax C‖^2+1) * ga b C x ≤ 1 := by
    grw [add_one_le_exp]; /-> ⊢ rexp (b * ‖x - ax C‖ ^ 2) * ga b C x ≤ 1 -/ simp [ga, ← exp_add]
  have key (t g : ℝ) (t0 : 0≤t) (g0 : 0<g) (g1 : (t+1)*g≤1) : (2*g-g^2)^2 ≤ 1 ∧ (2*g-g^2)*(12*(g-g^2)+8*(t*g)*(2*g-1)) ≤ 4 := by
    have := mul_nonneg t0 g0.le
    --> this : 0 ≤ t * g
    have h0 : 0 ≤ 2*g-g^2 := by nlinarith
    have h1 : 2*g-g^2 ≤ 1 := by nlinarith [sq_nonneg (g-1)]
    have h2 : 12*(g-g^2)+8*(t*g)*(2*g-1) ≤ 4 := by
      rcases le_total g (1/2) with h | h
      --> h : g ≤ 1 / 2
      · nlinarith [sq_nonneg (g-1/2)]
      --> h : 1 / 2 ≤ g
      · nlinarith [sq_nonneg (g-9/14)]
    exact ⟨by nlinarith, by nlinarith⟩
  obtain ⟨k1, k2⟩ := key _ _ t0 g0 g1
  --> k1 : (2 * ga b C x - ga b C x ^ 2) ^ 2 ≤ 1
  --> k2 : (2 * ga b C x - ga b C x ^ 2) * (12 * (ga b C x - ga b C x ^ 2) + 8 * (b * ‖x - ax C‖ ^ 2 * ga b C x) * (2 * ga b C x - 1)) ≤ 4
  have k1 := mul_le_mul_of_nonneg_right k1 (show 0 ≤ ∑ k, pd (unit k) u x^2 by positivity)
  --> k1 : (2 * ga b C x - ga b C x ^ 2) ^ 2 * ∑ k, pd (unit k) u x ^ 2 ≤ 1 * ∑ k, pd (unit k) u x ^ 2
  have k2 := mul_le_mul_of_nonneg_right k2 (show 0 ≤ b*u x^2 by positivity)
  --> k2 : … * (b * u x ^ 2) ≤ 4 * (b * u x ^ 2)
  simp only [Fin.sum_univ_three, nsq, PiLp.sub_apply] at k1 k2 ⊢
  --> k1 : (2 * ga b C x - ga b C x ^ 2) ^ 2 * (pd (unit 0) u x ^ 2 + pd (unit 1) u x ^ 2 + pd (unit 2) u x ^ 2) ≤ 1 * (pd (unit 0) u x ^ 2 + pd (unit 1) u x ^ 2 + pd (unit 2) u x ^ 2)
  --> k2 : (2 * ga b C x - ga b C x ^ 2) * (12 * (ga b C x - ga b C x ^ 2) + 8 * (b * ((x.ofLp 0 - (ax C).ofLp 0) ^ 2 + (x.ofLp 1 - (ax C).ofLp 1) ^ 2 + (x.ofLp 2 - (ax C).ofLp 2) ^ 2) * ga b C x) * (2 * ga b C x - 1)) * (b * u x ^ 2) ≤ 4 * (b * u x ^ 2)
  --> ⊢ (long)
  linarith

lemma ae_off : ∀ᵐ x : Space, ∀ c, 0 < ‖x-ax (cz c)‖ :=
  ae_all_iff.2 fun c => (volume.ae_ne (ax (cz c))).mono fun x h => norm_pos_iff.2 (sub_ne_zero.2 h)
lemma few (H : One.Facts) {c} (hc : c<2) : IndexLE Trial (fun u => form₁ (pot (c+1)) u u) 91 := by
  obtain ⟨-, -, -, hL, hA, hz, -⟩ := H
  --> hL : ∀ i < NM, 0 ≤ chk i 0 1 (-1) 8 0 0 0 0 0 0
  --> hA : ∀ c < 2, ∀ i < NM, 2 * |par 0| ≤ chk i 0 0 1 (15 + 4 * c) 9.13 4 (-9.13 ^ 2 / 98) 5 0 0
  --> hz : rn 16 = 0 ∧ rn 17 = 0 ∧ rn 18 = 0 ∧ rn 20 = 0
  suffices FewBelow Test (form₁ (pot (c+1))) 0 91 by simpa using fewBelow_trial (by fun_prop) this |>.mono (r := fun u => form₁ (pot (c+1)) u u) (D' := Trial) fun f h => ⟨h, by simp⟩
  have tg := temp_ga (abs_nonneg (par 0)) (cz c)
  --> tg : Tempered (ga |par 0| (cz c))
  have hZ : (0:ℝ) < 9.13 := by norm_num
  refine IndexLE.of_conditions (isL2Form_form₁ (v := pot 0) (by fun_prop)).test.1.1 (hydrogenShells 6)
    (fun q u => ∫ x, hydrogenState 9.13 q (x-ax (cz c)) * (2*ga |par 0| (cz c) x - ga |par 0| (cz c) x^2) * u x)
    (fun q hq => linearOn_overlap fun f hf => by have := trial_hydrogenState hZ hq; fun_prop) ?_ fun u hu h => ?_
  --> ⊢ #(hydrogenShells 6) ≤ 91
  · have := sum_hydrogenShells 6 fun _ => 1
    --> this : ∑ q ∈ hydrogenShells 6, 1 = ∑ l ∈ range 6, ∑ k ∈ range (2 * l + 1), ∑ j ∈ range (6 - l), 1
    norm_num [sum_range_succ] at this; /-> this : ↑(#(hydrogenShells 6)) = 91 -/ exact_mod_cast this.le
  --> u : Space → ℝ;  hu : Test u
  --> h : ∀ a ∈ hydrogenShells 6, ∫ (x : Space), hydrogenState 9.13 a (x - ax (cz c)) * (2 * ga |par 0| (cz c) x - ga |par 0| (cz c) x ^ 2) * u x = 0
  --> ⊢ 0 ≤ form₁ (pot (c + 1)) u u - 0 * ∫ (x : Space), u x ^ 2
  obtain ⟨χ, e, T, k⟩ := cutoff (abs_nonneg (par 0)) (cz c) hu
  --> χ : Space → ℝ;  e : χ = fun x => 2 * ga |par 0| (cz c) x - ga |par 0| (cz c) x ^ 2
  --> T : Test fun x => χ x * u x
  --> k : ∫ (x : Space), gradSq (fun x => χ x * u x) x ≤ (∫ (x : Space), gradSq u x) + 4 * |par 0| * ∫ (x : Space), u x ^ 2
  have hy := hydrogen_shells hZ (ax (cz c)) 6 T
  --> hy : (bohrLevel 9.13 6 * ∫ (x : Space), (χ x * u x) ^ 2) - ∑ q ∈ hydrogenShells 6, (bohrLevel 9.13 6 - bohrLevel 9.13 (q.2.2 + q.1)) * (∫ (x : Space), hydrogenState 9.13 q (x - ax (cz c)) * (χ x * u x)) ^ 2 ≤ form₁ (fun x => -9.13 / ‖x - ax (cz c)‖) (fun x => χ x * u x) fun x => χ x * u x
  rw [sum_eq_zero fun q hq => by simp only [e, ← mul_assoc, h q hq]; simp, form₁_self (by fun_prop) T.trial] at hy
  --> hy : … - 0 ≤ (∫ (x : Space), gradSq (fun x => χ x * u x) x) / 2 + ∫ (x : Space), -9.13 / ‖x - ax (cz c)‖ * (χ x * u x) ^ 2
  rw [form₁_self (by fun_prop) hu.trial]
  --> ⊢ 0 ≤ ((∫ (x : Space), gradSq u x) / 2 + ∫ (x : Space), pot (c + 1) x * u x ^ 2) - 0 * ∫ (x : Space), u x ^ 2
  have tχ : Tempered χ := by rw [e]; /-> ⊢ Tempered fun x => 2 * ga |par 0| (cz c) x - ga |par 0| (cz c) x ^ 2 -/ fun_prop
  have : (∫ x, -9.13/‖x-ax (cz c)‖ * (χ x*u x)^2) - bohrLevel 9.13 6 * (∫ x, (χ x*u x)^2) + 2*|par 0| * ∫ x, u x^2 ≤ ∫ x, pot (c+1) x * u x^2 := by
    ijoin
    --> ⊢ ∫ (a : Space), -9.13 / ‖a - ax (cz c)‖ * (χ a * u a) ^ 2 - bohrLevel 9.13 6 * (χ a * u a) ^ 2 + 2 * |par 0| * u a ^ 2 ≤ …
    refine integral_mono_ae (by fun_prop) (by fun_prop) (ae_off.mono fun x hx => ?_)
    --> x : Space;  hx : ∀ (c : ℕ), 0 < ‖x - ax (cz c)‖
    --> ⊢ (fun a => …) x ≤ (fun x => pot (c + 1) x * u x ^ 2) x
    have a := chk_le hL (by simp) (hx c)
    --> a : 0 ≤ 0 / ‖x - ax (cz c)‖ ^ 2 + 1 / ‖x - ax (cz c)‖ + -1 * rad 8 ‖x - ax (cz c)‖ + 0 * rad 0 ‖x - ax (cz c)‖ + 0 * rad 0 ‖x - ax (cz c)‖ + 0 * rad 0 ‖x - ax (cz c)‖
    have b := chk_le (hA c hc) (by simp) (hx c)
    --> b : 2 * |par 0| ≤ 0 / ‖x - ax (cz c)‖ ^ 2 + 0 / ‖x - ax (cz c)‖ + 1 * rad (15 + 4 * c) ‖x - ax (cz c)‖ + 9.13 * rad 4 ‖x - ax (cz c)‖ + -9.13 ^ 2 / 98 * rad 5 ‖x - ax (cz c)‖ + 0 * rad 0 ‖x - ax (cz c)‖
    have e5 : rad 5 ‖x-ax (cz c)‖ = χ x^2 := by
      have this (k) : exp (-xa k * ‖x-ax (cz c)‖^2) = ga |par 0| (cz c) x^(k+2) := by
        rw [ga, ← exp_nat_mul, xa]; congr 1; /-> ⊢ -(↑(k + 2) * |par 0|) * ‖x - ax (cz c)‖ ^ 2 = ↑(k + 2) * (-|par 0| * ‖x - ax (cz c)‖ ^ 2) -/ ring
      change ∑ k ∈ range 3, xc k * exp (-xa k * _) = _
      --> ⊢ ∑ k ∈ range 3, xc k * rexp (-xa k * ‖x - ax (cz c)‖ ^ 2) = χ x ^ 2
      simp only [this]; simp [sum_range_succ, xc, e]; /-> ⊢ 4 * ga |par 0| (cz c) x ^ 2 + -(4 * ga |par 0| (cz c) x ^ 3) + ga |par 0| (cz c) x ^ 4 = (2 * ga |par 0| (cz c) x - ga |par 0| (cz c) x ^ 2) ^ 2 -/ ring
    have ep : pot (c+1) x = rad (15+4*c) ‖x-ax (cz c)‖ := by
      interval_cases c <;> simp [pot, rd, rad, hz]
    rw [rad4, e5] at b
    --> b : 2 * |par 0| ≤ … + 9.13 * (χ x ^ 2 * rad 8 ‖x - ax (cz c)‖) + -9.13 ^ 2 / 98 * χ x ^ 2 + 0 * rad 0 ‖x - ax (cz c)‖
    simp only [ep, bohrLevel]
    --> ⊢ -9.13 / ‖x - ax (cz c)‖ * (χ x * u x) ^ 2 - -(9.13 / (↑6 + 1)) ^ 2 / 2 * (χ x * u x) ^ 2 + 2 * |par 0| * u x ^ 2 ≤ rad (15 + 4 * c) ‖x - ax (cz c)‖ * u x ^ 2
    linear_combination u x^2 * b + 9.13 * (χ x*u x)^2 * a
  linarith

lemma atom {j} (hj : j≠0 ∧ j<6) (I : IndexLE Trial (fun u => form₁ (pot j) u u) 91) (h : psd 91 (aH j) ∧ psd 91 (aR j)) {u} (hu : Trial u) :
    0 ≤ form₁ (pot j) u u + (∫ x, u x^2)/100 + 2 * ∑ a ∈ range 91, ip (ff (AG j+a)) u^2 := by
  have a := (isL2Form_form₁ (v := pot j) (by fun_prop)).1.finite_rank_le I (u := fun a => ff (fo j+a)) (d := fun _ => 1)
    (fun _ _ => trial_ff _) (by simp) (psd_congr h.1 fun a _ b _ => by simp [aH, fm1 hj, form_ff (trial_ff _), ip]) u hu
  --> a : 0 ≤ form₁ (pot j) u u + ∑ i ∈ range 91, form₁ (pot j) (ff (fo j + i)) u ^ 2 / 1
  simp only [form_ff hu, div_one] at a
  --> a : 0 ≤ form₁ (pot j) u u + ∑ x ∈ range 91, ip (hf j (fo j + x)) u ^ 2
  let r := fun a x => hf j (fo j+a) x - ff (AG j+a) x
  have tr (a) : Trial (r a) := by fun_prop
  have e (a b) : aR j a b = (if a=b then 1 else 0) - 200 * ip (r a) (r b) := by
    simp (disch := fun_prop) only [r, ip_sub, ip_sub']
    --> ⊢ aR j a b = (if a = b then 1 else 0) - 200 * (ip (hf j (fo j + a)) (hf j (fo j + b)) - ip (ff (AG j + a)) (hf j (fo j + b)) - (ip (hf j (fo j + a)) (ff (AG j + b)) - ip (ff (AG j + a)) (ff (AG j + b))))
    rw [ip_comm (ff _) (hf _ _)]; simp only [aR, fm2 hj, fm1 hj, fm0, ip]; push_cast; ring
  have b : 0 ≤ quad 91 (fun a b => aR j a b) fun a => ip (r a) u := h.2 _
  simp only [e, quad_sub, quad_mul, quad_diagonal, ip_q tr tr, one_mul] at b
  --> b : 0 ≤ ∑ x ∈ range 91, ip (r x) u ^ 2 - 200 * ip (cmb 91 (fun a => ip (r a) u) r) (cmb 91 (fun a => ip (r a) u) r)
  have c := ip_l tr hu 91 fun a => ip (r a) u
  --> c : ip (cmb 91 (fun a => ip (r a) u) r) u = ∑ i ∈ range 91, ip (r i) u * ip (r i) u
  have tw := trial_cmb tr 91 fun a => ip (r a) u
  --> tw : Trial (cmb 91 (fun a => ip (r a) u) r)
  generalize cmb 91 _ r = w at b c tw
  --> w : Space → ℝ;  b : 0 ≤ ∑ x ∈ range 91, ip (r x) u ^ 2 - 200 * ip w w
  --> c : ip w u = ∑ i ∈ range 91, ip (r i) u * ip (r i) u;  tw : Trial w
  have d : 400 * ip w u ≤ 40000 * ip w w + ∫ x, u x^2 := by
    unfold ip; ijoin; /-> ⊢ ∫ (a : Space), 400 * (w a * u a) ≤ ∫ (a : Space), 40000 * (w a * w a) + u a ^ 2 -/ exact integral_mono (by fun_prop) (by fun_prop) fun x => by dsimp only; /-> x : Space  ⊢ 400 * (w x * u x) ≤ 40000 * (w x * w x) + u x ^ 2 -/ nlinarith [sq_nonneg (200*w x-u x)]
  have f : ∑ a ∈ range 91, ip (hf j (fo j+a)) u^2 ≤ 2*∑ a ∈ range 91, ip (r a) u^2 + 2*∑ a ∈ range 91, ip (ff (AG j+a)) u^2 := by
    simp only [mul_sum, ← sum_add_distrib]; refine sum_le_sum fun a _ => ?_
    --> a : ℕ;  x✝ : a ∈ range 91
    --> ⊢ ip (hf j (fo j + a)) u ^ 2 ≤ 2 * ip (r a) u ^ 2 + 2 * ip (ff (AG j + a)) u ^ 2
    rw [ip_sub (trial_hf _ _) (trial_ff _) hu]; /-> ⊢ ip (hf j (fo j + a)) u ^ 2 ≤ 2 * (ip (hf j (fo j + a)) u - ip (ff (AG j + a)) u) ^ 2 + 2 * ip (ff (AG j + a)) u ^ 2 -/ nlinarith [sq_nonneg (ip (hf j (fo j+a)) u - 2*ip (ff (AG j+a)) u)]
  simp only [← sq] at c
  --> c : ip w u = ∑ x ∈ range 91, ip (r x) u ^ 2
  linarith

lemma base (H : One.Facts) {j} (hj : j<2) {u} (hu : Trial u) :
    ip u u/20 ≤ form₁ (pot (j+3)) u u + ∑ c ∈ range (182+M), wf c * ip (ff c) u^2 := by
  have a := atom (j := 1) (by simp) (few H (c := 0) (by simp)) H.1 hu
  --> a : 0 ≤ form₁ (pot 1) u u + (∫ (x : Space), u x ^ 2) / 100 + 2 * ∑ a ∈ range 91, ip (ff (AG 1 + a)) u ^ 2
  have b := atom (j := 2) (by simp) (few H (c := 1) (by simp)) H.2.1 hu
  --> b : 0 ≤ form₁ (pot 2) u u + (∫ (x : Space), u x ^ 2) / 100 + 2 * ∑ a ∈ range 91, ip (ff (AG 2 + a)) u ^ 2
  obtain ⟨-, -, -, -, -, hz, h1, h2, -⟩ := H
  --> hz : rn 16 = 0 ∧ rn 17 = 0 ∧ rn 18 = 0 ∧ rn 20 = 0
  --> h1 : ∀ j < 2, ∀ c < 3, ∀ i < NM, bb 0 j c ≤ chk i 0 0 1 (21 + 3 * j + c) (-zc c / 9) (15 + 4 * c) 0 0 0 0
  --> h2 : ∀ j < 2, 6e-2 ≤ bb 0 j 0 + bb 0 j 1 + bb 0 j 2
  have e : ∑ c ∈ range (182+M), wf c * ip (ff c) u^2 = 10/9*∑ a ∈ range 91, ip (ff (AG 1+a)) u^2 + 8/9*∑ a ∈ range 91, ip (ff (AG 2+a)) u^2 + 0 := by
    rw [sum_range_add, sum_range_add _ 91 91, mul_sum, mul_sum]
    --> ⊢ ∑ x ∈ range 91, wf x * ip (ff x) u ^ 2 + ∑ x ∈ range 91, wf (91 + x) * ip (ff (91 + x)) u ^ 2 + ∑ x ∈ range M, wf (182 + x) * ip (ff (182 + x)) u ^ 2 = ∑ i ∈ range 91, 10 / 9 * ip (ff (AG 1 + i)) u ^ 2 + ∑ i ∈ range 91, 8 / 9 * ip (ff (AG 2 + i)) u ^ 2 + 0
    refine congrArg₂ (·+·) (congrArg₂ (·+·) (sum_congr rfl ?_) (sum_congr rfl ?_)) (sum_eq_zero ?_) <;> intro i hi <;> rw [mem_range] at hi <;>
      simp (disch := omega) only [wf, AG, if_pos, if_neg] <;> simp
  have : 5/9*(∫ x, pot 1 x*u x^2) + 4/9*(∫ x, pot 2 x*u x^2) + 0.06*∫ x, u x^2 ≤ ∫ x, pot (j+3) x*u x^2 := by
    ijoin
    --> ⊢ ∫ (a : Space), 5 / 9 * (pot 1 a * u a ^ 2) + 4 / 9 * (pot 2 a * u a ^ 2) + 6e-2 * u a ^ 2 ≤ …
    refine integral_mono_ae (by fun_prop) (by fun_prop) (ae_off.mono fun x hx => ?_)
    --> x : Space;  hx : ∀ (c : ℕ), 0 < ‖x - ax (cz c)‖
    --> ⊢ (fun a => …) x ≤ (fun x => pot (j + 3) x * u x ^ 2) x
    have k (c) (h) := chk_le (h1 j hj c h) (by simp) (hx c)
    --> k : ∀ c < 3, bb 0 j c ≤ 0 / ‖x - ax (cz c)‖ ^ 2 + 0 / ‖x - ax (cz c)‖ + 1 * rad (21 + 3 * j + c) ‖x - ax (cz c)‖ + -zc c / 9 * rad (15 + 4 * c) ‖x - ax (cz c)‖ + 0 * rad 0 ‖x - ax (cz c)‖ + 0 * rad 0 ‖x - ax (cz c)‖
    have k0 := k 0 (by simp); have k1 := k 1 (by simp); have k2 := k 2 (by simp); have k3 := h2 j hj
    --> k0 : bb 0 j 0 ≤ 0 / ‖x - ax (cz 0)‖ ^ 2 + 0 / ‖x - ax (cz 0)‖ + 1 * rad (21 + 3 * j + 0) ‖x - ax (cz 0)‖ + -zc 0 / 9 * rad (15 + 4 * 0) ‖x - ax (cz 0)‖ + 0 * rad 0 ‖x - ax (cz 0)‖ + 0 * rad 0 ‖x - ax (cz 0)‖
    --> k1 : bb 0 j 1 ≤ 0 / ‖x - ax (cz 1)‖ ^ 2 + 0 / ‖x - ax (cz 1)‖ + 1 * rad (21 + 3 * j + 1) ‖x - ax (cz 1)‖ + -zc 1 / 9 * rad (15 + 4 * 1) ‖x - ax (cz 1)‖ + 0 * rad 0 ‖x - ax (cz 1)‖ + 0 * rad 0 ‖x - ax (cz 1)‖
    --> k2 : bb 0 j 2 ≤ 0 / ‖x - ax (cz 2)‖ ^ 2 + 0 / ‖x - ax (cz 2)‖ + 1 * rad (21 + 3 * j + 2) ‖x - ax (cz 2)‖ + -zc 2 / 9 * rad (15 + 4 * 2) ‖x - ax (cz 2)‖ + 0 * rad 0 ‖x - ax (cz 2)‖ + 0 * rad 0 ‖x - ax (cz 2)‖
    --> k3 : 6e-2 ≤ bb 0 j 0 + bb 0 j 1 + bb 0 j 2
    have z (l r) (h : rn l = 0) : rad l r = 0 := by simp [rad, h]
    simp only [pot, rd, show 12+3*(j+3)=21+3*j by omega, show 13+3*(j+3)=21+3*j+1 by omega, show 14+3*(j+3)=21+3*j+2 by omega]
    --> ⊢ 5 / 9 * ((rad (12 + 3 * 1) ‖x - ax (cz 0)‖ + rad (13 + 3 * 1) ‖x - ax (cz 1)‖ + rad (14 + 3 * 1) ‖x - ax (cz 2)‖) * u x ^ 2) + 4 / 9 * ((rad (12 + 3 * 2) ‖x - ax (cz 0)‖ + rad (13 + 3 * 2) ‖x - ax (cz 1)‖ + rad (14 + 3 * 2) ‖x - ax (cz 2)‖) * u x ^ 2) + 6e-2 * u x ^ 2 ≤ (rad (21 + 3 * j) ‖x - ax (cz 0)‖ + rad (21 + 3 * j + 1) ‖x - ax (cz 1)‖ + rad (21 + 3 * j + 2) ‖x - ax (cz 2)‖) * u x ^ 2
    norm_num [zc, z 16, z 17, z 18, z 20, hz] at k0 k1 k2 ⊢
    --> k0 : bb 0 j 0 + 5 / 9 * rad 15 ‖x - ax (cz 0)‖ ≤ rad (21 + 3 * j) ‖x - ax (cz 0)‖
    --> k1 : bb 0 j 1 + 4 / 9 * rad 19 ‖x - ax (cz 1)‖ ≤ rad (21 + 3 * j + 1) ‖x - ax (cz 1)‖
    --> k2 : bb 0 j 2 ≤ rad (21 + 3 * j + 2) ‖x - ax (cz 2)‖
    --> ⊢ 5 / 9 * (rad 15 ‖x - ax (cz 0)‖ * u x ^ 2) + 4 / 9 * (rad 19 ‖x - ax (cz 1)‖ * u x ^ 2) + 3 / 50 * u x ^ 2 ≤ …
    linear_combination u x^2*(k0+k1+k2+k3)
  rw [form₁_self (by fun_prop) hu] at a b ⊢
  --> a : 0 ≤ ((∫ (x : Space), gradSq u x) / 2 + ∫ (x : Space), pot 1 x * u x ^ 2) + (∫ (x : Space), u x ^ 2) / 100 + …
  --> b : 0 ≤ ((∫ (x : Space), gradSq u x) / 2 + ∫ (x : Space), pot 2 x * u x ^ 2) + (∫ (x : Space), u x ^ 2) / 100 + …
  --> ⊢ ip u u / 20 ≤ ((∫ (x : Space), gradSq u x) / 2 + ∫ (x : Space), pot (j + 3) x * u x ^ 2) + …
  rw [e, ip]; simp only [← sq]; /-> ⊢ (∫ (x : Space), u x ^ 2) / 20 ≤ … + (10 / 9 * ∑ a ∈ range 91, ip (ff (AG 1 + a)) u ^ 2 + 8 / 9 * ∑ a ∈ range 91, ip (ff (AG 2 + a)) u ^ 2 + 0) -/ linarith

lemma refined (H : One.Facts) {j} (hj : j<2) {u} (hu : Trial u) :
    quad M (zz j) (fun a => ip (ff (182+a)) u) ≤ form₁ (pot (j+3)) u u := by
  have J : j+3≠0 ∧ j+3<6 := by omega
  let y := fun a => ip (ff a) u
  have p := quad_le (H.2.2.1 j hj) y
  --> p : quad (182 + M) (fun i j_1 => if i < 182 ∨ j_1 < 182 then 0 else zz j (i - 182) (j_1 - 182)) y ≤ quad (182 + M) (oM j) y
  have e0 : quad (182+M) (fun a b => if a<182 ∨ b<182 then 0 else zz j (a-182) (b-182)) y = quad M (zz j) fun a => y (182+a) := by
    unfold quad; rw [sum_range_add, sum_eq_zero fun a h => by simp [mem_range.1 h], zero_add]; sc1
    --> x✝ : x✝¹ ∈ range M
    --> ⊢ ∑ j_1 ∈ range (182 + M), y (182 + x✝¹) * … (182 + x✝¹) j_1 * y j_1 = ∑ j_1 ∈ range M, (fun a => y (182 + a)) x✝¹ * zz j x✝¹ j_1 * (fun a => y (182 + a)) j_1
    rw [sum_range_add, sum_eq_zero fun a h => by simp [mem_range.1 h], zero_add]; /-> ⊢ ∑ x ∈ range M, y (182 + x✝¹) * … (182 + x✝¹) (182 + x) * y (182 + x) = … -/ simp
  rw [e0] at p; refine p.trans ?_
  --> p : (quad M (zz j) fun a => y (182 + a)) ≤ quad (182 + M) (oM j) y
  --> ⊢ quad (182 + M) (oM j) y ≤ form₁ (pot (j + 3)) u u
  let X := fun a => ff (fo (j+3)+a); let Y := fun a => hf (j+3) (fo (j+3)+a); let G := fun a => cmb (182+M) (gam j a) ff
  have tX (a) : Trial (X a) := trial_ff _
  have tY (a) : Trial (Y a) := trial_hf _ _
  have tG (a) : Trial (G a) := trial_cmb trial_ff _ _
  have e1 : oM j = fun a b => ip (Y a) (X b) + 2*∑ c ∈ range (182+M), gam j a c * oD j c b - ∑ c ∈ range (182+M), wf c*(oD j c a*oD j c b)
      - 20*(ip (Y a) (Y b) - 2*ip (Y a) (G b) + ip (G a) (G b)) := by
    ext a b; rw [ip_l trial_ff (tG b), ip_r trial_ff (tY a)]
    --> a b : ℕ
    --> ⊢ oM j a b = … - 20 * (ip (Y a) (Y b) - 2 * ∑ i ∈ range (182 + M), ip (Y a) (ff i) * gam j b i + ∑ i ∈ range (182 + M), gam j a i * ip (ff i) (G b))
    simp only [G, ip_r trial_ff (trial_ff _)]
    --> ⊢ oM j a b = … - 20 * (… + ∑ x ∈ range (182 + M), gam j a x * ∑ i ∈ range (182 + M), ip (ff x) (ff i) * gam j b i)
    simp only [oM, oY, oH, oS, fm2 J, fm1 J, fm0]; rfl
  rw [e1]; simp only [quad_sub, quad_add, quad_mul, quad_sum, ip_q tY tX, ip_q tY tY, ip_q tY tG, ip_q tG tG]
  --> ⊢ ip (cmb (182 + M) y Y) (cmb (182 + M) y X) + 2 * ∑ a ∈ range (182 + M), quad (182 + M) (fun i j_1 => gam j i a * oD j a j_1) y - ∑ x ∈ range (182 + M), wf x * quad (182 + M) (fun i j_1 => oD j x i * oD j x j_1) y - 20 * (ip (cmb (182 + M) y Y) (cmb (182 + M) y Y) - 2 * ip (cmb (182 + M) y Y) (cmb (182 + M) y G) + ip (cmb (182 + M) y G) (cmb (182 + M) y G)) ≤ form₁ (pot (j + 3)) u u
  have tx := trial_cmb tX (182+M) y; have ty := trial_cmb tY (182+M) y; have tg := trial_cmb tG (182+M) y
  --> tx : Trial (cmb (182 + M) y X);  ty : Trial (cmb (182 + M) y Y);  tg : Trial (cmb (182 + M) y G)
  have tw : Trial fun x => u x - cmb (182+M) y X x := hu.sub tx
  have o (f g : ℕ → ℝ) : quad (182+M) (fun a b => f a*g b) y = (∑ a ∈ range (182+M), y a*f a) * ∑ a ∈ range (182+M), y a*g a := by
    rw [sum_mul_sum]; sc1; sc1; /-> x✝² : x✝³ ∈ range (182 + M);  x✝ : x✝¹ ∈ range (182 + M)  ⊢ y x✝³ * (fun a b => f a * g b) x✝³ x✝¹ * y x✝¹ = y x✝³ * f x✝³ * (y x✝¹ * g x✝¹) -/ ring
  have d : ∀ c ∈ range (182+M), ∑ a ∈ range (182+M), y a*oD j c a = ip (ff c) fun x => u x - cmb (182+M) y X x := fun c hc => by
    --> c : ℕ;  hc : c ∈ range (182 + M)
    --> ⊢ ∑ a ∈ range (182 + M), y a * oD j c a = ip (ff c) fun x => u x - cmb (182 + M) y X x
    rw [ip_sub' hu tx (trial_ff _), ip_r tX (trial_ff _)]
    --> ⊢ ∑ a ∈ range (182 + M), y a * oD j c a = ip (ff c) u - ∑ i ∈ range (182 + M), ip (ff c) (X i) * y i
    simp only [oD, mul_sub, sum_sub_distrib, oX, fm0]; congr 1
    --> ⊢ ∑ x ∈ range (182 + M), y x * ↑(if c = x then 1 else 0) = ip (ff c) u
    · simp [mem_range.1 hc, y]
    --> ⊢ ∑ x ∈ range (182 + M), y x * ∫ (x_1 : Space), ff c x_1 * ff (fo (j + 3) + x) x_1 = …
    · sc1; /-> x✝ : x✝¹ ∈ range (182 + M)  ⊢ y x✝¹ * ∫ (x : Space), ff c x * ff (fo (j + 3) + x✝¹) x = ip (ff c) (X x✝¹) * y x✝¹ -/ exact mul_comm _ _
  simp +contextual only [o, d, ← sq]
  --> ⊢ (… + 2 * ∑ x ∈ range (182 + M), (∑ a ∈ range (182 + M), y a * gam j a x) * ip (ff x) fun x => u x - cmb (182 + M) y X x) - ∑ x ∈ range (182 + M), wf x * (ip (ff x) fun x => u x - cmb (182 + M) y X x) ^ 2 - … ≤ form₁ (pot (j + 3)) u u
  have g : ∑ c ∈ range (182+M), (∑ a ∈ range (182+M), y a*gam j a c) * ip (ff c) (fun x => u x - cmb (182+M) y X x) = ip (cmb (182+M) y G) fun x => u x - cmb (182+M) y X x := by
    rw [ip_l tG tw]; simp only [G, ip_l trial_ff tw, sum_mul, mul_sum, mul_assoc]; /-> ⊢ ∑ x ∈ range (182 + M), ∑ x_1 ∈ range (182 + M), y x_1 * (gam j x_1 x * ip (ff x) fun x => u x - cmb (182 + M) y X x) = ∑ x ∈ range (182 + M), ∑ i ∈ range (182 + M), y x * (gam j x i * ip (ff i) fun x => u x - cmb (182 + M) y X x) -/ exact sum_comm
  have F {w} (hw : Trial w) : form₁ (pot (j+3)) (cmb (182+M) y X) w = ip (cmb (182+M) y Y) w := by
    rw [ip_l tY hw]; unfold cmb; rw [form₁_sum (by fun_prop) _ _ (fun _ _ => tX _) hw]; sc1; /-> x✝ : x✝¹ ∈ range (182 + M)  ⊢ y x✝¹ * form₁ (pot (j + 3)) (X x✝¹) w = y x✝¹ * ip (Y x✝¹) w -/ rw [form_ff hw]
  have B := base H hj tw
  --> B : (ip (fun x => u x - cmb (182 + M) y X x) fun x => u x - cmb (182 + M) y X x) / 20 ≤ (form₁ (pot (j + 3)) (fun x => u x - cmb (182 + M) y X x) fun x => u x - cmb (182 + M) y X x) + ∑ c ∈ range (182 + M), wf c * (ip (ff c) fun x => u x - cmb (182 + M) y X x) ^ 2
  rw [g]
  --> ⊢ (… + 2 * ip (cmb (182 + M) y G) fun x => u x - cmb (182 + M) y X x) - … - … ≤ form₁ (pot (j + 3)) u u
  generalize cmb (182+M) y X = χ at *; generalize cmb (182+M) y Y = h at *; generalize cmb (182+M) y G = γ at *
  --> χ : Space → ℝ;  tx : Trial χ;  tw : Trial fun x => u x - χ x
  --> d : ∀ c ∈ range (182 + M), ∑ a ∈ range (182 + M), y a * oD j c a = ip (ff c) fun x => u x - χ x
  --> B : (ip (fun x => u x - χ x) fun x => u x - χ x) / 20 ≤ (form₁ (pot (j + 3)) (fun x => u x - χ x) fun x => u x - χ x) + ∑ c ∈ range (182 + M), wf c * (ip (ff c) fun x => u x - χ x) ^ 2
  --> h : Space → ℝ;  ty : Trial h;  F : ∀ {w : Space → ℝ}, Trial w → form₁ (pot (j + 3)) χ w = ip h w
  --> γ : Space → ℝ;  tg : Trial γ
  --> g : (∑ c ∈ range (182 + M), … * ip (ff c) fun x => u x - χ x) = ip γ fun x => u x - χ x
  --> ⊢ (ip h χ + 2 * ip γ fun x => u x - χ x) - ∑ x ∈ range (182 + M), wf x * (ip (ff x) fun x => u x - χ x) ^ 2 - 20 * (ip h h - 2 * ip h γ + ip γ γ) ≤ form₁ (pot (j + 3)) u u
  obtain ⟨w, hw⟩ : ∃ w, w = fun x => u x - χ x := ⟨_, rfl⟩
  rw [← hw] at B tw ⊢
  --> tw : Trial w
  --> B : ip w w / 20 ≤ form₁ (pot (j + 3)) w w + ∑ c ∈ range (182 + M), wf c * ip (ff c) w ^ 2
  --> ⊢ ip h χ + 2 * ip γ w - ∑ x ∈ range (182 + M), wf x * ip (ff x) w ^ 2 - 20 * (ip h h - 2 * ip h γ + ip γ γ) ≤ form₁ (pot (j + 3)) u u
  have hV : Weight (pot (j+3)) := by fun_prop
  have S {v} (hv : Trial v) : form₁ (pot (j+3)) u v = form₁ (pot (j+3)) w v + ip h v := by
    rw [← F hv, ← form₁_add hV tw tx hv]; /-> ⊢ form₁ (pot (j + 3)) u v = form₁ (pot (j + 3)) (fun x => w x + χ x) v -/ simp [hw]
  rw [S hu, form₁_comm, S tw]
  --> ⊢ … ≤ form₁ (pot (j + 3)) w w + ip h w + ip h u
  have : 2*ip γ w + 40*ip h γ + ip h χ ≤ ip w w/20 + ip h w + ip h u + 20*ip h h + 20*ip γ γ := by
    unfold ip; ijoin
    --> ⊢ ∫ (a : Space), 2 * (γ a * w a) + 40 * (h a * γ a) + h a * χ a ≤ ∫ (a : Space), w a * w a / 20 + h a * w a + h a * u a + 20 * (h a * h a) + 20 * (γ a * γ a)
    exact integral_mono (by fun_prop) (by fun_prop) fun x => by simp only [hw]; /-> x : Space  ⊢ 2 * (γ x * (u x - χ x)) + 40 * (h x * γ x) + h x * χ x ≤ (u x - χ x) * (u x - χ x) / 20 + h x * (u x - χ x) + h x * u x + 20 * (h x * h x) + 20 * (γ x * γ x) -/ linarith [sq_nonneg (u x-χ x+20*(h x-γ x))]
  linarith

def Vn (x : Space) := -(5/‖x-ax (cz 0)‖) - 4/‖x-ax (cz 1)‖
@[fun_prop] lemma w_Vn : Weight Vn := by unfold Vn; fun_prop
def VK (x : Space) := rd 1 0 x + rd 2 1 x
def VJ (x : Space) := rd 9 0 x + rd 10 1 x + rd 11 2 x
@[fun_prop] lemma t_VK : Tempered VK := by unfold VK; /-> ⊢ Tempered fun x => rd 1 0 x + rd 2 1 x -/ fun_prop
@[fun_prop] lemma t_VJ : Tempered VJ := by unfold VJ; /-> ⊢ Tempered fun x => rd 9 0 x + rd 10 1 x + rd 11 2 x -/ fun_prop
def VV (j : ℕ) (x : Space) := Vn x + 1/(j+1) * VK x + j * VJ x
@[fun_prop] lemma w_VV (j) : Weight (VV j) := by unfold VV; /-> ⊢ Weight fun x => Vn x + 1 / (↑j + 1) * VK x + ↑j * VJ x -/ fun_prop
lemma one_body (H : One.Facts) {j} (hj : j<2) {u} (hu : Test u) :
    lev j * (∫ x, u x^2) + tau * quad M (zz j) (fun a => ip (ff (182+a)) u) ≤ form₁ (VV j) u u := by
  have a := refined H hj hu.trial
  --> a : (quad M (zz j) fun a => ip (ff (182 + a)) u) ≤ form₁ (pot (j + 3)) u u
  have h1 := H.2.2.2.2.2.2.2.2.1
  --> h1 : ∀ j < 2, ∀ c < 3, ∀ i < NM, bb 1 j c ≤ chk i (zc c * 2e-7) (-zc c) (-tau) (21 + 3 * j + c) (if c < 2 then 1 / ↑(j + 1) else 0) (c + 1) (↑j) (9 + c) 0 0
  have : lev j*(∫ x, u x^2) + tau*(∫ x, pot (j+3) x*u x^2) ≤ (∫ x, VV j x*u x^2) + 0.000001*(∫ x, 1/‖x-ax (cz 0)‖^2*u x^2) + 0.0000008*(∫ x, 1/‖x-ax (cz 1)‖^2*u x^2) := by
    ijoin
    --> ⊢ ∫ (a : Space), lev j * u a ^ 2 + tau * (pot (j + 3) a * u a ^ 2) ≤ ∫ (a : Space), VV j a * u a ^ 2 + 1e-6 * (1 / ‖a - ax (cz 0)‖ ^ 2 * u a ^ 2) + 8e-7 * (1 / ‖a - ax (cz 1)‖ ^ 2 * u a ^ 2)
    refine integral_mono_ae (by fun_prop) (by fun_prop) (ae_off.mono fun x hx => ?_)
    --> x : Space;  hx : ∀ (c : ℕ), 0 < ‖x - ax (cz c)‖  ⊢ (fun a => …) x ≤ (fun a => …) x
    have k (c) (h) := chk_le (h1 j hj c h) (by interval_cases c <;> norm_num [zc]) (hx c)
    --> k : ∀ c < 3, bb 1 j c ≤ zc c * 2e-7 / ‖x - ax (cz c)‖ ^ 2 + -zc c / ‖x - ax (cz c)‖ + -tau * rad (21 + 3 * j + c) ‖x - ax (cz c)‖ + (if c < 2 then 1 / ↑(j + 1) else 0) * rad (c + 1) ‖x - ax (cz c)‖ + ↑j * rad (9 + c) ‖x - ax (cz c)‖ + 0 * rad 0 ‖x - ax (cz c)‖
    have k0 := k 0 (by simp); have k1 := k 1 (by simp); have k2 := k 2 (by simp)
    --> k0 : bb 1 j 0 ≤ zc 0 * 2e-7 / ‖x - ax (cz 0)‖ ^ 2 + -zc 0 / ‖x - ax (cz 0)‖ + -tau * rad (21 + 3 * j + 0) ‖x - ax (cz 0)‖ + (if 0 < 2 then 1 / ↑(j + 1) else 0) * rad (0 + 1) ‖x - ax (cz 0)‖ + ↑j * rad (9 + 0) ‖x - ax (cz 0)‖ + 0 * rad 0 ‖x - ax (cz 0)‖
    --> k1 : bb 1 j 1 ≤ zc 1 * 2e-7 / ‖x - ax (cz 1)‖ ^ 2 + -zc 1 / ‖x - ax (cz 1)‖ + -tau * rad (21 + 3 * j + 1) ‖x - ax (cz 1)‖ + (if 1 < 2 then 1 / ↑(j + 1) else 0) * rad (1 + 1) ‖x - ax (cz 1)‖ + ↑j * rad (9 + 1) ‖x - ax (cz 1)‖ + 0 * rad 0 ‖x - ax (cz 1)‖
    --> k2 : bb 1 j 2 ≤ zc 2 * 2e-7 / ‖x - ax (cz 2)‖ ^ 2 + -zc 2 / ‖x - ax (cz 2)‖ + -tau * rad (21 + 3 * j + 2) ‖x - ax (cz 2)‖ + (if 2 < 2 then 1 / ↑(j + 1) else 0) * rad (2 + 1) ‖x - ax (cz 2)‖ + ↑j * rad (9 + 2) ‖x - ax (cz 2)‖ + 0 * rad 0 ‖x - ax (cz 2)‖
    simp only [pot, lev, VV, Vn, VK, VJ, rd, show 12+3*(j+3)=21+3*j by omega, show 13+3*(j+3)=21+3*j+1 by omega, show 14+3*(j+3)=21+3*j+2 by omega]
    norm_num [zc] at k0 k1 k2
    --> k0 : bb 1 j 0 ≤ 1 / 1000000 / ‖x - ax (cz 0)‖ ^ 2 + -5 / ‖x - ax (cz 0)‖ + -(tau * rad (21 + 3 * j) ‖x - ax (cz 0)‖) + (↑j + 1)⁻¹ * rad 1 ‖x - ax (cz 0)‖ + ↑j * rad 9 ‖x - ax (cz 0)‖
    --> k1 : bb 1 j 1 ≤ 1 / 1250000 / ‖x - ax (cz 1)‖ ^ 2 + -4 / ‖x - ax (cz 1)‖ + -(tau * …) + (↑j + 1)⁻¹ * rad 2 ‖x - ax (cz 1)‖ + ↑j * rad 10 ‖x - ax (cz 1)‖
    --> k2 : tau * rad (21 + 3 * j + 2) ‖x - ax (cz 2)‖ + bb 1 j 2 ≤ ↑j * rad 11 ‖x - ax (cz 2)‖  ⊢ (long)
    linear_combination u x^2*(k0+k1+k2)
  rw [form₁_self (by fun_prop) hu.trial] at a ⊢
  --> a : … ≤ (∫ (x : Space), gradSq u x) / 2 + ∫ (x : Space), pot (j + 3) x * u x ^ 2
  --> ⊢ … ≤ (∫ (x : Space), gradSq u x) / 2 + ∫ (x : Space), VV j x * u x ^ 2
  unfold tau at this ⊢
  --> this : (lev j * ∫ (x : Space), u x ^ 2) + (1 - 72 * 2e-7) * … ≤ …
  --> ⊢ ((lev j * ∫ (x : Space), u x ^ 2) + (1 - 72 * 2e-7) * …) ≤ …
  linarith [hardy hu (ax (cz 0)), hardy hu (ax (cz 1))]
end W
end
end

-- Module Rdm
section
noncomputable section
namespace W
open QM Finset Numerics SpinOrbitals
def PD {X} (s : Finset X) (K : X → X → ℝ) := ∀ c : X → ℝ, 0 ≤ ∑ x ∈ s, ∑ y ∈ s, c x * K x y * c y
lemma s2flat (M : ℕ) (f : ℕ → ℕ → ℝ) : ∑ i ∈ range M, ∑ j ∈ range M, f i j = ∑ p ∈ range (M*M), f (p/M) (p%M) := (sum_range_div_mod M M f).symm
def S2 (M : ℕ) (f : ℕ → ℕ → ℝ) := ∑ p ∈ range M, ∑ q ∈ range M, f p q
def S4 (M : ℕ) (f : ℕ → ℕ → ℕ → ℕ → ℝ) := ∑ p ∈ range M, ∑ q ∈ range M, ∑ r ∈ range M, ∑ s ∈ range M, f p q r s
def P4 (M : ℕ) (Y : ℕ → ℕ → ℕ → ℕ → ℝ) := ∀ v : ℕ → ℕ → Fock, 0 ≤ S4 M fun p q r s => Y p q r s * inner ℝ (v p q) (v r s)
lemma S4_congr {M f g} (h : ∀ p q r s, f p q r s = g p q r s) : S4 M f = S4 M g := by simp only [S4, h]
lemma S4_add (M f g) : S4 M (fun p q r s => f p q r s + g p q r s) = S4 M f + S4 M g := by simp only [S4, sum_add_distrib]
lemma S4_sub (M f g) : S4 M (fun p q r s => f p q r s - g p q r s) = S4 M f - S4 M g := by simp only [S4, sum_sub_distrib]
lemma S4_mul (M c f) : S4 M (fun p q r s => c * f p q r s) = c * S4 M f := by simp only [S4, mul_sum]
lemma S4_12 (M f) : S4 M f = S4 M fun p q r s => f q p r s := sum_comm
lemma S4_23 (M f) : S4 M f = S4 M fun p q r s => f p r q s := sum_congr rfl fun _ _ => sum_comm
lemma S4_34 (M f) : S4 M f = S4 M fun p q r s => f p q s r := sum_congr rfl fun _ _ => sum_congr rfl fun _ _ => sum_comm
variable {cnt : ℕ → ℕ} (m : SpinOrbitals (· % 2) cnt) (n : ℕ)
def g1 (p q : ℕ) := ∑ a ∈ range n, m.γ (2*p+a) (2*q+a)
def g2 (p q r s : ℕ) := ∑ a ∈ range n, ∑ b ∈ range n, m.Γ (2*p+a) (2*q+b) (2*r+a) (2*s+b)
lemma d00 (p q) : δ (2*p) (2*q) = δ p q := by simp [δ]
lemma d11 (p q) : δ (2*p+1) (2*q+1) = δ p q := by simp [δ]
lemma d01 (p q) : δ (2*p) (2*q+1) = 0 := if_neg (by omega)
lemma d10 (p q) : δ (2*p+1) (2*q) = 0 := if_neg (by omega)
lemma Gs (p q r s) : m.Γ p q r s = -m.Γ p q s r := by simp [Γ, m.aa s r]
lemma Gt (p q r s) : m.Γ p q r s = m.Γ q p s r := by simp [Γ, m.aa s r, m.aa q p]
lemma Gc (p q r s) : m.Γ p q r s = m.Γ r s p q := real_inner_comm _ _
lemma gc (p q) : m.γ p q = m.γ q p := real_inner_comm _ _
lemma g2_swap (p q r s) : g2 m n p q r s = g2 m n q p s r := by
  rw [g2, sum_comm]; /-> ⊢ ∑ y ∈ range n, ∑ x ∈ range n, m.Γ (2 * p + x) (2 * q + y) (2 * r + x) (2 * s + y) = g2 m n q p s r -/ exact sum_congr rfl fun _ _ => sum_congr rfl fun _ _ => Gt ..
lemma g2_comm (p q r s) : g2 m n p q r s = g2 m n r s p q := sum_congr rfl fun _ _ => sum_congr rfl fun _ _ => Gc ..
lemma g1_comm (p q) : g1 m n p q = g1 m n q p := sum_congr rfl fun _ _ => gc ..
lemma g2_anti (p q r s) : g2 m 1 p q r s = -g2 m 1 p q s r := by simp [g2]; /-> ⊢ m.Γ (2 * p) (2 * q) (2 * r) (2 * s) = -m.Γ (2 * p) (2 * q) (2 * s) (2 * r) -/ exact Gs ..
lemma nsplit (p u) : inner ℝ u u = inner ℝ (m.a p u) (m.a p u) + inner ℝ (m.c p u) (m.c p u) := by
  rw [m.inner_c]; /-> ⊢ inner ℝ u u = inner ℝ ((m.a p) u) ((m.a p) u) + (δ p p * inner ℝ u u - inner ℝ ((m.a p) u) ((m.a p) u)) -/ simp [δ]
variable {n} (hn : n=1 ∨ n=2) {M : ℕ} {Y : ℕ → ℕ → ℕ → ℕ → ℝ} {y : ℕ → ℕ → ℝ}
lemma P4.fam (h : P4 M Y) (n : ℕ) (v : ℕ → ℕ → ℕ → ℕ → Fock) : 0 ≤ S4 M fun p q r s => Y p q r s * ∑ a ∈ range n, ∑ b ∈ range n, inner ℝ (v a b p q) (v a b r s) := by
  have k (f : ℕ → ℕ → ℕ → ℕ → ℕ → ℝ) (n) (h : ∀ a, 0 ≤ S4 M (f a)) : 0 ≤ S4 M fun p q r s => ∑ a ∈ range n, f a p q r s := by
    induction n with
    --> ⊢ 0 ≤ S4 M fun p q r s => ∑ a ∈ range 0, f a p q r s
    | zero => simp [S4]
    --> ih : 0 ≤ S4 M fun p q r s => ∑ a ∈ range n, f a p q r s
    --> ⊢ 0 ≤ S4 M fun p q r s => ∑ a ∈ range (n + 1), f a p q r s
    | succ n ih => simp only [sum_range_succ, S4_add]; /-> ⊢ 0 ≤ (S4 M fun p q r s => ∑ a ∈ range n, f a p q r s) + S4 M (f n) -/ exact add_nonneg ih (h n)
  simp only [mul_sum]; /-> ⊢ 0 ≤ S4 M fun p q r s => ∑ x ∈ range n, ∑ i ∈ range n, Y p q r s * inner ℝ (v x i p q) (v x i r s) -/ exact k _ _ fun a => k _ _ fun b => h (v a b)
lemma cD (h : P4 M Y) : 0 ≤ S4 M fun p q r s => Y p q r s * g2 m n p q r s := h.fam n fun a b p q => m.a (2*q+b) (m.a (2*p+a) m.Ψ)
lemma integ (I : Finset ℕ) (k : ℤ) (u : Fock) : 0 ≤ ∑ p ∈ I, ∑ q ∈ I, inner ℝ (m.a q (m.a p u)) (m.a q (m.a p u))
    - 2*k*∑ p ∈ I, inner ℝ (m.a p u) (m.a p u) + k*(k+1)*inner ℝ u u := by
  induction I using Finset.induction generalizing k u with
  | empty =>
    --> ⊢ 0 ≤ ∑ p ∈ ∅, ∑ q ∈ ∅, … - 2 * ↑k * ∑ p ∈ ∅, inner ℝ ((m.a p) u) ((m.a p) u) + ↑k * (↑k + 1) * inner ℝ u u
    have : (0:ℝ) ≤ k*(k+1) := by norm_cast; /-> ⊢ 0 ≤ k * (k + 1) -/ nlinarith [Int.le_self_sq (-k)]
    simp; /-> ⊢ 0 ≤ ↑k * (↑k + 1) * ‖u‖ ^ 2 -/ positivity
  | insert r I hr ih =>
    --> r : ℕ;  hr : r ∉ I
    --> ih : ∀ (k : ℤ) (u : Fock), 0 ≤ ∑ p ∈ I, ∑ q ∈ I, inner ℝ ((m.a q) ((m.a p) u)) ((m.a q) ((m.a p) u)) - 2 * ↑k * ∑ p ∈ I, inner ℝ ((m.a p) u) ((m.a p) u) + ↑k * (↑k + 1) * inner ℝ u u
    --> ⊢ 0 ≤ ∑ p ∈ insert r I, ∑ q ∈ insert r I, … - 2 * ↑k * ∑ p ∈ insert r I, inner ℝ ((m.a p) u) ((m.a p) u) + ↑k * (↑k + 1) * inner ℝ u u
    have a := ih (k-1) (m.a r u); have b := ih k (m.c r u)
    --> a : 0 ≤ ∑ p ∈ I, ∑ q ∈ I, inner ℝ ((m.a q) ((m.a p) ((m.a r) u))) ((m.a q) ((m.a p) ((m.a r) u))) - 2 * ↑(k - 1) * ∑ p ∈ I, inner ℝ ((m.a p) ((m.a r) u)) ((m.a p) ((m.a r) u)) + ↑(k - 1) * (↑(k - 1) + 1) * inner ℝ ((m.a r) u) ((m.a r) u)
    --> b : 0 ≤ ∑ p ∈ I, ∑ q ∈ I, inner ℝ ((m.a q) ((m.a p) ((m.c r) u))) ((m.a q) ((m.a p) ((m.c r) u))) - 2 * ↑k * ∑ p ∈ I, inner ℝ ((m.a p) ((m.c r) u)) ((m.a p) ((m.c r) u)) + ↑k * (↑k + 1) * inner ℝ ((m.c r) u) ((m.c r) u)
    have z : m.a r (m.a r u) = 0 := by
      have := m.aa r r u
      --> this : (m.a r) ((m.a r) u) = -(m.a r) ((m.a r) u)
      linear_combination (norm := module) (1/2:ℝ) • this
    have c : ∀ p ∈ I, ∀ w, m.a p (m.c r w) = -m.c r (m.a p w) := fun p hp w => by
      --> p : ℕ;  hp : p ∈ I;  w : Fock  ⊢ (m.a p) ((m.c r) w) = -(m.c r) ((m.a p) w)
      rw [m.ac, δ, if_neg (by grind)]; /-> ⊢ 0 • w - (m.c r) ((m.a p) w) = -(m.c r) ((m.a p) w) -/ simp
    have d (p w) : m.a r (m.a p w) = -m.a p (m.a r w) := m.aa ..
    have e1 : ∑ p ∈ I, inner ℝ (m.a p u) (m.a p u) = ∑ p ∈ I, (inner ℝ (m.a p (m.a r u)) (m.a p (m.a r u)) + inner ℝ (m.a p (m.c r u)) (m.a p (m.c r u))) :=
      sum_congr rfl fun p hp => by rw [nsplit m r, c p hp, d]; /-> p : ℕ;  hp : p ∈ I  ⊢ inner ℝ (-(m.a p) ((m.a r) u)) (-(m.a p) ((m.a r) u)) + inner ℝ ((m.c r) ((m.a p) u)) ((m.c r) ((m.a p) u)) = inner ℝ ((m.a p) ((m.a r) u)) ((m.a p) ((m.a r) u)) + inner ℝ (-(m.c r) ((m.a p) u)) (-(m.c r) ((m.a p) u)) -/ simp
    have e2 : ∑ p ∈ I, ∑ q ∈ I, inner ℝ (m.a q (m.a p u)) (m.a q (m.a p u)) = ∑ p ∈ I, ∑ q ∈ I, (inner ℝ (m.a q (m.a p (m.a r u))) (m.a q (m.a p (m.a r u))) + inner ℝ (m.a q (m.a p (m.c r u))) (m.a q (m.a p (m.c r u)))) :=
      sum_congr rfl fun p hp => sum_congr rfl fun q hq => by rw [nsplit m r, c p hp, map_neg, c q hq, d, d]; /-> p : ℕ;  hp : p ∈ I;  q : ℕ;  hq : q ∈ I  ⊢ inner ℝ (-(m.a q) (-(m.a p) ((m.a r) u))) (-(m.a q) (-(m.a p) ((m.a r) u))) + inner ℝ ((m.c r) ((m.a q) ((m.a p) u))) ((m.c r) ((m.a q) ((m.a p) u))) = inner ℝ ((m.a q) ((m.a p) ((m.a r) u))) ((m.a q) ((m.a p) ((m.a r) u))) + inner ℝ (- -(m.c r) ((m.a q) ((m.a p) u))) (- -(m.c r) ((m.a q) ((m.a p) u))) -/ simp
    have e3 : ∑ p ∈ I, inner ℝ (m.a r (m.a p u)) (m.a r (m.a p u)) = ∑ p ∈ I, inner ℝ (m.a p (m.a r u)) (m.a p (m.a r u)) :=
      sum_congr rfl fun p _ => by rw [d]; /-> p : ℕ;  x✝ : p ∈ I  ⊢ inner ℝ (-(m.a p) ((m.a r) u)) (-(m.a p) ((m.a r) u)) = inner ℝ ((m.a p) ((m.a r) u)) ((m.a p) ((m.a r) u)) -/ simp
    simp only [sum_insert hr, sum_add_distrib, z, inner_zero_left]
    --> ⊢ 0 ≤ 0 + ∑ q ∈ I, inner ℝ ((m.a q) ((m.a r) u)) ((m.a q) ((m.a r) u)) + (∑ x ∈ I, inner ℝ ((m.a r) ((m.a x) u)) ((m.a r) ((m.a x) u)) + ∑ x ∈ I, ∑ q ∈ I, inner ℝ ((m.a q) ((m.a x) u)) ((m.a q) ((m.a x) u))) - 2 * ↑k * (inner ℝ ((m.a r) u) ((m.a r) u) + ∑ p ∈ I, inner ℝ ((m.a p) u) ((m.a p) u)) + ↑k * (↑k + 1) * inner ℝ u u
    rw [e1, e2, e3, nsplit m r u]; simp only [sum_add_distrib]; push_cast at a; /-> a : 0 ≤ … - 2 * (↑k - 1) * … + (↑k - 1) * (↑k - 1 + 1) * inner ℝ ((m.a r) u) ((m.a r) u)  ⊢ (long) -/ linarith
lemma cg (h : psd M y) : 0 ≤ S2 M fun p q => y p q * g1 m n p q := by
  simp only [S2, g1, mul_sum]; simp only [sum_comm (t := range n) (s := range M)]
  --> ⊢ 0 ≤ ∑ y_1 ∈ range n, ∑ x ∈ range M, ∑ x_1 ∈ range M, y x x_1 * m.γ (2 * x + y_1) (2 * x_1 + y_1)
  exact sum_nonneg fun a _ => Fock.sum_inner_nonneg h fun p => m.a (2*p+a) m.Ψ
include hn
lemma g2_abs (p q r s) : |g2 m n p q r s| ≤ 4 := by
  have a (p q) : inner ℝ (m.a q (m.a p m.Ψ)) (m.a q (m.a p m.Ψ)) ≤ 1 := by
    linarith [nsplit m p m.Ψ, nsplit m q (m.a p m.Ψ), m.normal, real_inner_self_nonneg (x := m.c p m.Ψ), real_inner_self_nonneg (x := m.c q (m.a p m.Ψ))]
  have b (p q r s) : |m.Γ p q r s| ≤ 1 := by
    have x := a p q; have y := a r s
    --> x : inner ℝ ((m.a q) ((m.a p) m.Ψ)) ((m.a q) ((m.a p) m.Ψ)) ≤ 1
    --> y : inner ℝ ((m.a s) ((m.a r) m.Ψ)) ((m.a s) ((m.a r) m.Ψ)) ≤ 1
    rw [real_inner_self_eq_norm_sq] at x y
    --> x : ‖(m.a q) ((m.a p) m.Ψ)‖ ^ 2 ≤ 1;  y : ‖(m.a s) ((m.a r) m.Ψ)‖ ^ 2 ≤ 1
    refine (abs_real_inner_le_norm _ _).trans ?_
    --> ⊢ ‖(m.a q) ((m.a p) m.Ψ)‖ * ‖(m.a s) ((m.a r) m.Ψ)‖ ≤ 1
    nlinarith [sq_nonneg (‖m.a q (m.a p m.Ψ)‖-‖m.a s (m.a r m.Ψ)‖)]
  refine (abs_sum_le_sum_abs _ _).trans ((sum_le_sum fun _ _ => (abs_sum_le_sum_abs _ _).trans (sum_le_sum fun _ _ => b ..)).trans ?_)
  --> ⊢ ∑ i ∈ range n, ∑ i ∈ range n, 1 ≤ 4
  rcases hn with rfl | rfl <;> norm_num
lemma ch (h : psd M y) : 0 ≤ S2 M fun p q => y p q * (n*δ p q - g1 m n p q) := by
  have e (p q) : n*δ p q - g1 m n p q = ∑ a ∈ range n, inner ℝ (m.c (2*p+a) m.Ψ) (m.c (2*q+a) m.Ψ) := by
    rw [g1_comm]; simp only [m.inner_c, m.normal]; /-> ⊢ ↑n * δ p q - g1 m n q p = ∑ x ∈ range n, (δ (2 * p + x) (2 * q + x) * 1 - inner ℝ ((m.a (2 * q + x)) m.Ψ) ((m.a (2 * p + x)) m.Ψ)) -/ simp [g1, γ, δ]
  simp only [S2, e, mul_sum]; simp only [sum_comm (t := range n) (s := range M)]
  --> ⊢ 0 ≤ ∑ y_1 ∈ range n, ∑ x ∈ range M, ∑ x_1 ∈ range M, y x x_1 * inner ℝ ((m.c (2 * x + y_1)) m.Ψ) ((m.c (2 * x_1 + y_1)) m.Ψ)
  exact sum_nonneg fun a _ => Fock.sum_inner_nonneg h fun p => m.c (2*p+a) m.Ψ
lemma cQ (h : P4 M Y) : 0 ≤ S4 M fun p q r s => Y p q r s * g2 m n p q r s + ((n:ℝ)^2*(δ p r*(δ q s*Y p q r s)) - n*(δ p s*(δ q r*Y p q r s))) -
    n*(δ p r*(Y p q r s*g1 m n q s)) - n*(δ q s*(Y p q r s*g1 m n p r)) + δ p s*(Y p q r s*g1 m n q r) + δ q r*(Y p q r s*g1 m n p s) := by
  refine (h.fam n fun a b p q => m.c (2*p+a) (m.c (2*q+b) m.Ψ)).trans_eq (S4_congr fun p q r s => ?_)
  --> p q r s : ℕ
  --> ⊢ Y p q r s * ∑ a ∈ range n, ∑ b ∈ range n, inner ℝ ((m.c (2 * p + a)) ((m.c (2 * q + b)) m.Ψ)) ((m.c (2 * r + a)) ((m.c (2 * s + b)) m.Ψ)) = …
  rw [g2_comm, g1_comm m n q s, g1_comm m n p r, g1_comm m n q r, g1_comm m n p s]
  --> ⊢ … = Y p q r s * g2 m n r s p q + … - ↑n * (δ p r * (Y p q r s * g1 m n s q)) - ↑n * (δ q s * (Y p q r s * g1 m n r p)) + δ p s * (Y p q r s * g1 m n r q) + δ q r * (Y p q r s * g1 m n s p)
  simp only [m.Q]; rcases hn with rfl | rfl <;> simp [g1, g2, sum_range_succ, d00, d01, d10, d11] <;> ring
lemma cG (h : P4 M Y) : 0 ≤ S4 M fun p q r s => δ q s*(Y p q r s*g1 m n p r) + Y p q r s*g2 m n p s q r := by
  refine (h fun p q => ∑ a ∈ range n, m.c (2*q+a) (m.a (2*p+a) m.Ψ)).trans_eq (S4_congr fun p q r s => ?_)
  --> p q r s : ℕ
  --> ⊢ Y p q r s * inner ℝ (∑ a ∈ range n, (m.c (2 * q + a)) ((m.a (2 * p + a)) m.Ψ)) (∑ a ∈ range n, (m.c (2 * s + a)) ((m.a (2 * r + a)) m.Ψ)) = …
  have e (p q r s) := m.G p q r s |>.trans (by rw [Gs, sub_neg_eq_add])
  --> e : ∀ (p q r s : ℕ), inner ℝ ((m.c q) ((m.a p) m.Ψ)) ((m.c s) ((m.a r) m.Ψ)) = δ q s * m.γ p r + m.Γ p s q r
  simp only [inner_sum, sum_inner, e]; /-> ⊢ Y p q r s * ∑ x ∈ range n, ∑ x_1 ∈ range n, (δ (2 * q + x_1) (2 * s + x) * m.γ (2 * p + x_1) (2 * r + x) + m.Γ (2 * p + x_1) (2 * s + x) (2 * q + x_1) (2 * r + x)) = … -/ rcases hn with rfl | rfl <;> simp [g1, g2, sum_range_succ, d00, d01, d10, d11] <;> ring
lemma cT (h : P4 M Y) : 0 ≤ S4 M fun p q r s => (n-1/2:ℝ)*(δ q s*(Y p q r s*g1 m n p r)) - 1/2*(Y p q r s*g2 m n p s q r) - Y p q r s*g2 m n p s r q := by
  rcases hn with rfl | rfl
  --> ⊢ 0 ≤ S4 M fun p q r s => (↑1 - 1 / 2) * (δ q s * (Y p q r s * g1 m 1 p r)) - 1 / 2 * (Y p q r s * g2 m 1 p s q r) - Y p q r s * g2 m 1 p s r q
  · refine (mul_nonneg (show (0:ℝ) ≤ 1/2 by norm_num) (cG m (.inl rfl) h)).trans_eq ?_
    --> ⊢ (1 / 2 * S4 M fun p q r s => δ q s * (Y p q r s * g1 m 1 p r) + Y p q r s * g2 m 1 p s q r) = …
    rw [← S4_mul]; refine S4_congr fun p q r s => ?_; rw [g2_anti m p s r q]; push_cast; /-> p q r s : ℕ  ⊢ 1 / 2 * (δ q s * (Y p q r s * g1 m 1 p r) + Y p q r s * g2 m 1 p s q r) = (1 - 1 / 2) * (δ q s * (Y p q r s * g1 m 1 p r)) - … - Y p q r s * -g2 m 1 p s q r -/ ring
  --> ⊢ 0 ≤ S4 M fun p q r s => (↑2 - 1 / 2) * (δ q s * (Y p q r s * g1 m 2 p r)) - 1 / 2 * (Y p q r s * g2 m 2 p s q r) - Y p q r s * g2 m 2 p s r q
  have a := h fun p q => m.c (2*q) (m.a (2*p) m.Ψ) - m.c (2*q+1) (m.a (2*p+1) m.Ψ)
  --> a : 0 ≤ S4 M fun p q r s => Y p q r s * inner ℝ ((m.c (2 * q)) ((m.a (2 * p)) m.Ψ) - (m.c (2 * q + 1)) ((m.a (2 * p + 1)) m.Ψ)) ((m.c (2 * s)) ((m.a (2 * r)) m.Ψ) - (m.c (2 * s + 1)) ((m.a (2 * r + 1)) m.Ψ))
  have b := h fun p q => m.c (2*q) (m.a (2*p+1) m.Ψ)
  --> b : 0 ≤ S4 M fun p q r s => Y p q r s * inner ℝ ((m.c (2 * q)) ((m.a (2 * p + 1)) m.Ψ)) ((m.c (2 * s)) ((m.a (2 * r + 1)) m.Ψ))
  have c := h fun p q => m.c (2*q+1) (m.a (2*p) m.Ψ)
  --> c : 0 ≤ S4 M fun p q r s => Y p q r s * inner ℝ ((m.c (2 * q + 1)) ((m.a (2 * p)) m.Ψ)) ((m.c (2 * s + 1)) ((m.a (2 * r)) m.Ψ))
  refine (add_nonneg (add_nonneg (mul_nonneg (show (0:ℝ) ≤ 1/2 by norm_num) a) b) c).trans_eq ?_
  rw [← S4_mul, ← S4_add, ← S4_add]; refine S4_congr fun p q r s => ?_
  --> p q r s : ℕ
  --> ⊢ 1 / 2 * (Y p q r s * inner ℝ ((m.c (2 * q)) ((m.a (2 * p)) m.Ψ) - (m.c (2 * q + 1)) ((m.a (2 * p + 1)) m.Ψ)) ((m.c (2 * s)) ((m.a (2 * r)) m.Ψ) - (m.c (2 * s + 1)) ((m.a (2 * r + 1)) m.Ψ))) + Y p q r s * inner ℝ ((m.c (2 * q)) ((m.a (2 * p + 1)) m.Ψ)) ((m.c (2 * s)) ((m.a (2 * r + 1)) m.Ψ)) + Y p q r s * inner ℝ ((m.c (2 * q + 1)) ((m.a (2 * p)) m.Ψ)) ((m.c (2 * s + 1)) ((m.a (2 * r)) m.Ψ)) = …
  simp only [inner_sub_left, inner_sub_right, m.G]
  simp [g1, g2, sum_range_succ, d00, d01, d10, d11, Gs m _ _ (2*q), Gs m _ _ (2*q+1)]; ring
lemma cN : 0 ≤ (∑ p ∈ range M, ∑ q ∈ range M, g2 m n p q p q) - 2*(4*n-1)*(∑ p ∈ range M, g1 m n p p) + 4*n*(4*n-1) := by
  have := integ m ((range M ×ˢ range n).image fun x => 2*x.1+x.2) (4*n-1) m.Ψ
  --> this : 0 ≤ ∑ p ∈ image (fun x => 2 * x.1 + x.2) (range M ×ˢ range n), ∑ q ∈ image (fun x => 2 * x.1 + x.2) (range M ×ˢ range n), inner ℝ ((m.a q) ((m.a p) m.Ψ)) ((m.a q) ((m.a p) m.Ψ)) - 2 * ↑(4 * ↑n - 1) * ∑ p ∈ image (fun x => 2 * x.1 + x.2) (range M ×ˢ range n), inner ℝ ((m.a p) m.Ψ) ((m.a p) m.Ψ) + ↑(4 * ↑n - 1) * (↑(4 * ↑n - 1) + 1) * inner ℝ m.Ψ m.Ψ
  have e (f : ℕ → ℝ) : ∑ p ∈ (range M ×ˢ range n).image (fun x => 2*x.1+x.2), f p = ∑ p ∈ range M, ∑ a ∈ range n, f (2*p+a) := by
    rw [sum_image, sum_product]; rintro ⟨a, b⟩ h ⟨c, d⟩ k; simp at *; /-> a b c d : ℕ;  this : 0 ≤ ∑ x ∈ …, ∑ x_1 ∈ …, ‖(m.a x_1) ((m.a x) m.Ψ)‖ ^ 2 - 2 * (4 * ↑n - 1) * ∑ x ∈ …, ‖(m.a x) m.Ψ‖ ^ 2 + (4 * ↑n - 1) * (4 * ↑n) * ‖m.Ψ‖ ^ 2;  h : a < M ∧ b < n;  k : c < M ∧ d < n  ⊢ 2 * a + b = 2 * c + d → a = c ∧ b = d -/ omega
  simp only [e, m.normal, sum_comm (s := range n) (t := range M)] at this
  --> this : 0 ≤ ∑ x ∈ range M, ∑ y ∈ range M, ∑ x_1 ∈ range n, ∑ a ∈ range n, inner ℝ ((m.a (2 * y + a)) ((m.a (2 * x + x_1)) m.Ψ)) ((m.a (2 * y + a)) ((m.a (2 * x + x_1)) m.Ψ)) - 2 * ↑(4 * ↑n - 1) * ∑ p ∈ range M, ∑ a ∈ range n, inner ℝ ((m.a (2 * p + a)) m.Ψ) ((m.a (2 * p + a)) m.Ψ) + ↑(4 * ↑n - 1) * (↑(4 * ↑n - 1) + 1) * 1
  simp only [g1, g2, γ, Γ]; push_cast at this; /-> this : 0 ≤ … - 2 * (4 * ↑n - 1) * … + (4 * ↑n - 1) * (4 * ↑n - 1 + 1) * 1  ⊢ 0 ≤ ∑ p ∈ range M, ∑ q ∈ range M, ∑ a ∈ range n, ∑ b ∈ range n, inner ℝ ((m.a (2 * q + b)) ((m.a (2 * p + a)) m.Ψ)) ((m.a (2 * q + b)) ((m.a (2 * p + a)) m.Ψ)) - 2 * (4 * ↑n - 1) * ∑ p ∈ range M, ∑ a ∈ range n, inner ℝ ((m.a (2 * p + a)) m.Ψ) ((m.a (2 * p + a)) m.Ψ) + 4 * ↑n * (4 * ↑n - 1) -/ linarith
omit hn in
lemma outs (h : psd M y) {b} (hb : b<2) (v : ℕ → Fock) : 0 ≤ S2 M fun p q => y p q * (inner ℝ (v p) (m.total b (v q)) - ∑ r ∈ range M, inner ℝ (m.a (2*r+b) (v p)) (m.a (2*r+b) (v q))) := by
  have := m.psd_outside b (I := (range M).image (2*·+b)) (by simp; omega) M v
  --> this : psd M fun i j => inner ℝ (v i) ((m.total b) (v j)) - ∑ r ∈ image (fun x => 2 * x + b) (range M), inner ℝ ((m.a r) (v i)) ((m.a r) (v j))
  simp only [sum_image (show Set.InjOn (2*·+b) (range M : Finset ℕ) from fun _ _ _ _ h => by simpa using h)] at this
  --> this : psd M fun i j => inner ℝ (v i) ((m.total b) (v j)) - ∑ x ∈ range M, inner ℝ ((m.a (2 * x + b)) (v i)) ((m.a (2 * x + b)) (v j))
  refine psd_trace h this fun i _ j _ => ?_
  --> i : ℕ;  x✝¹ : i < M;  j : ℕ;  x✝ : j < M
  --> ⊢ inner ℝ (v i) ((m.total b) (v j)) - ∑ r ∈ range M, inner ℝ ((m.a (2 * r + b)) (v i)) ((m.a (2 * r + b)) (v j)) = inner ℝ (v j) ((m.total b) (v i)) - ∑ r ∈ range M, inner ℝ ((m.a (2 * r + b)) (v j)) ((m.a (2 * r + b)) (v i))
  rw [← m.total_symm]; congr 1
  --> ⊢ inner ℝ ((m.total b) (v i)) (v j) = inner ℝ (v j) ((m.total b) (v i))
  · exact real_inner_comm _ _
  --> ⊢ ∑ r ∈ range M, inner ℝ ((m.a (2 * r + b)) (v i)) ((m.a (2 * r + b)) (v j)) = ∑ r ∈ range M, inner ℝ ((m.a (2 * r + b)) (v j)) ((m.a (2 * r + b)) (v i))
  · exact sum_congr rfl fun _ _ => real_inner_comm _ _
lemma outs2 (h : psd M y) (v : ℕ → Fock) {F : ℕ → ℕ → ℝ} (e : ∀ p<M, ∀ q<M, F p q = ∑ a ∈ range n, ∑ b ∈ range n,
    (inner ℝ (v (2*p+a)) (m.total b (v (2*q+a))) - ∑ r ∈ range M, inner ℝ (m.a (2*r+b) (v (2*p+a))) (m.a (2*r+b) (v (2*q+a))))) : 0 ≤ S2 M fun p q => y p q * F p q := by
  rw [S2, sum_congr rfl fun p hp => sum_congr rfl fun q hq => by rw [e p (mem_range.1 hp) q (mem_range.1 hq)]]
  --> ⊢ 0 ≤ ∑ p ∈ range M, ∑ q ∈ range M, y p q * ∑ a ∈ range n, ∑ b ∈ range n, (inner ℝ (v (2 * p + a)) ((m.total b) (v (2 * q + a))) - ∑ r ∈ range M, inner ℝ ((m.a (2 * r + b)) (v (2 * p + a))) ((m.a (2 * r + b)) (v (2 * q + a))))
  simp only [mul_sum (range n), sum_comm (t := range n) (s := range M)]
  --> ⊢ 0 ≤ ∑ x ∈ range n, ∑ y_1 ∈ range n, ∑ x_1 ∈ range M, ∑ x_2 ∈ range M, y x_1 x_2 * (inner ℝ (v (2 * x_1 + x)) ((m.total y_1) (v (2 * x_2 + x))) - ∑ r ∈ range M, inner ℝ ((m.a (2 * r + y_1)) (v (2 * x_1 + x))) ((m.a (2 * r + y_1)) (v (2 * x_2 + x))))
  exact sum_nonneg fun a _ => sum_nonneg fun b hb => outs m h (by rw [mem_range] at hb; omega) fun p => v (2*p+a)
lemma cC (hc : ∀ s<n, cnt s = 4) (h : psd M y) : 0 ≤ S2 M fun p q => y p q * ((4*n-1)*g1 m n p q - ∑ r ∈ range M, g2 m n p r q r) := by
  refine outs2 m hn h (fun p => m.a p m.Ψ) fun p _ q _ => ?_
  --> p : ℕ;  x✝¹ : p < M;  q : ℕ;  x✝ : q < M
  --> ⊢ (4 * ↑n - 1) * g1 m n p q - ∑ r ∈ range M, g2 m n p r q r = ∑ a ∈ range n, ∑ b ∈ range n, (inner ℝ ((m.a (2 * p + a)) m.Ψ) ((m.total b) ((m.a (2 * q + a)) m.Ψ)) - ∑ r ∈ range M, inner ℝ ((m.a (2 * r + b)) ((m.a (2 * p + a)) m.Ψ)) ((m.a (2 * r + b)) ((m.a (2 * q + a)) m.Ψ)))
  simp only [m.total_a, m.total_Ψ, map_smul, inner_sub_right, inner_smul_right]
  --> ⊢ … = ∑ x ∈ range n, ∑ x_1 ∈ range n, (↑(cnt x_1) * inner ℝ ((m.a (2 * p + x)) m.Ψ) ((m.a (2 * q + x)) m.Ψ) - δ ((2 * q + x) % 2) x_1 * inner ℝ ((m.a (2 * p + x)) m.Ψ) ((m.a (2 * q + x)) m.Ψ) - ∑ r ∈ range M, inner ℝ ((m.a (2 * r + x_1)) ((m.a (2 * p + x)) m.Ψ)) ((m.a (2 * r + x_1)) ((m.a (2 * q + x)) m.Ψ)))
  rcases hn with rfl | rfl <;> simp [g1, g2, γ, Γ, sum_range_succ, hc, δ, sum_add_distrib] <;> ring
lemma cH (hc : ∀ s<n, cnt s = 4) (h : psd M y) : 0 ≤ S2 M fun p q => y p q * (n*(4*n - ∑ r ∈ range M, g1 m n r r)*δ p q - ((4*n-1)*g1 m n p q - ∑ r ∈ range M, g2 m n p r q r)) := by
  refine outs2 m hn h (fun p => m.c p m.Ψ) fun p hp q hq => ?_
  --> p : ℕ;  hp : p < M;  q : ℕ;  hq : q < M
  --> ⊢ … - … = ∑ a ∈ range n, ∑ b ∈ range n, (inner ℝ ((m.c (2 * p + a)) m.Ψ) ((m.total b) ((m.c (2 * q + a)) m.Ψ)) - ∑ r ∈ range M, inner ℝ ((m.a (2 * r + b)) ((m.c (2 * p + a)) m.Ψ)) ((m.a (2 * r + b)) ((m.c (2 * q + a)) m.Ψ)))
  have e (p q r) : inner ℝ (m.a r (m.c p m.Ψ)) (m.a r (m.c q m.Ψ)) = δ r p*δ r q - δ r p*m.γ r q - δ r q*m.γ p r + δ p q*m.γ r r - m.Γ p r q r := by
    simp only [m.ac, inner_sub_left, inner_sub_right, inner_smul_left, inner_smul_right, m.G, m.normal]
    --> ⊢ δ r q * ((starRingEnd ℝ) (δ r p) * 1 - inner ℝ ((m.c p) ((m.a r) m.Ψ)) m.Ψ) - ((starRingEnd ℝ) (δ r p) * inner ℝ m.Ψ ((m.c q) ((m.a r) m.Ψ)) - (δ p q * m.γ r r - m.Γ r q r p)) = …
    rw [real_inner_comm (m.c q _), m.adjoint, m.adjoint, Gt m r q, Gc m q r, gc m p r]; simp [γ]; /-> ⊢ δ r q * (δ r p - inner ℝ ((m.a r) m.Ψ) ((m.a p) m.Ψ)) - (δ r p * inner ℝ ((m.a r) m.Ψ) ((m.a q) m.Ψ) - (δ p q * ‖(m.a r) m.Ψ‖ ^ 2 - m.Γ p r q r)) = δ r p * δ r q - δ r p * inner ℝ ((m.a r) m.Ψ) ((m.a q) m.Ψ) - δ r q * inner ℝ ((m.a r) m.Ψ) ((m.a p) m.Ψ) + δ p q * ‖(m.a r) m.Ψ‖ ^ 2 - m.Γ p r q r -/ ring
  have f (p q) : inner ℝ (m.c p m.Ψ) (m.c q m.Ψ) = δ p q - m.γ p q := by rw [m.inner_c, m.normal, gc]; /-> ⊢ δ p q * 1 - inner ℝ ((m.a q) m.Ψ) ((m.a p) m.Ψ) = δ p q - m.γ q p -/ simp [γ]
  simp only [e, m.total_c, m.total_Ψ, map_smul, inner_add_right, inner_smul_right, f]
  have d {p} (hp : p<M) (F : ℕ → ℝ) : ∑ r ∈ range M, δ r p*F r = F p := by simp [δ, hp]
  have z : δ 0 0 = 1 ∧ δ 0 1 = 0 ∧ δ 1 0 = 0 ∧ δ 1 1 = 1 := by simp [δ]
  rcases hn with rfl | rfl <;> simp [g1, g2, sum_range_succ, hc, sum_add_distrib, d00, d01, d10, d11, d hp, d hq, z, ← mul_sum] <;> ring
end W
end
end

-- Module Sdp
def Sdp.Facts : Prop :=
  (∀ «a» : ℕ, «a» < Numerics.«M» → (∀ «i» : ℕ, «i» < (Numerics.«gl» (Numerics.«og0» «a»)) → ((Numerics.«yy» ((Numerics.«gs» (Numerics.«og0» «a»)) + «i»)) = ((Numerics.«og0» «a») % (11 : ℕ))))) ∧
  (∀ «y» : ℕ, «y» < (2 : ℕ) → (∀ «p» : ℕ, «p» < Numerics.«M» → (∀ «q» : ℕ, «q» < … (the rest restates the numerics in Lean)
section
noncomputable section
namespace W
open QM Finset Numerics SpinOrbitals
abbrev Ft := (_ : ℕ) × ℕ
def FS (y : ℕ) : Finset Ft := (range (nbl y)).sigma fun b => range (bz y b)
def PS := range M ×ˢ range M
def EE (y b i : ℕ) (x : ℕ×ℕ) := ∑ a ∈ range (pn y x.1 x.2), if pb y x.1 x.2 a=b ∧ pp y x.1 x.2 a=i then pf y x.1 x.2 a else 0
def EX (y : ℕ) (A : ℕ → ℕ → ℕ → ℝ) (p q r s : ℕ) := if same y p q r s=0 then 0 else ∑ a ∈ range (pn y p q), ∑ c ∈ range (pn y r s),
  if pb y p q a = pb y r s c then pf y p q a*A (pb y p q a) (pp y p q a) (pp y r s c)*pf y r s c else 0
lemma S4P (f) : S4 M f = ∑ x ∈ PS, ∑ z ∈ PS, f x.1 x.2 z.1 z.2 := by simp only [S4, PS, sum_product]
lemma EX_eq (H : Sdp.Facts) {y} (hy : y<2) (A) {x z} (hx : x ∈ PS) (hz : z ∈ PS) : EX y A x.1 x.2 z.1 z.2 =
    ∑ b ∈ range (nbl y), ∑ i ∈ range (bz y b), EE y b i x * ∑ j ∈ range (bz y b), EE y b j z * A b i j := by
  have k {x} (hx : x ∈ PS) (a) (ha : a ∈ range (pn y x.1 x.2)) := H.2.1 y hy x.1 (by simp_all [PS]) x.2 (by simp_all [PS]) a (mem_range.1 ha)
  --> k : ∀ {x : ℕ × ℕ}, x ∈ PS → ∀ a ∈ range (pn y x.1 x.2), pb y x.1 x.2 a < nbl y ∧ pp y x.1 x.2 a < bz y (pb y x.1 x.2 a)
  have e {x} (hx : x ∈ PS) (b) (F : ℕ → ℝ) : ∑ i ∈ range (bz y b), EE y b i x*F i = ∑ a ∈ range (pn y x.1 x.2), if pb y x.1 x.2 a=b then pf y x.1 x.2 a*F (pp y x.1 x.2 a) else 0 := by
    simp only [EE, sum_mul]; rw [sum_comm]; refine sum_congr rfl fun a ha => ?_
    --> a : ℕ;  ha : a ∈ range (pn y x.1 x.2)
    --> ⊢ ∑ x_1 ∈ range (bz y b), (if pb y x.1 x.2 a = b ∧ pp y x.1 x.2 a = x_1 then pf y x.1 x.2 a else 0) * F x_1 = …
    split_ifs with h
    --> h : pb y x.1 x.2 a = b  ⊢ … = pf y x.1 x.2 a * F (pp y x.1 x.2 a)
    · subst h; /-> ⊢ ∑ x_1 ∈ range (bz y (pb y x.1 x.2 a)), (if pb y x.1 x.2 a = pb y x.1 x.2 a ∧ pp y x.1 x.2 a = x_1 then pf y x.1 x.2 a else 0) * F x_1 = pf y x.1 x.2 a * F (pp y x.1 x.2 a) -/ simp [(k hx a ha).2]
    --> h : ¬pb y x.1 x.2 a = b
    --> ⊢ ∑ x_1 ∈ range (bz y b), (if pb y x.1 x.2 a = b ∧ pp y x.1 x.2 a = x_1 then pf y x.1 x.2 a else 0) * F x_1 = 0
    · simp [h]
  simp only [e hx, e hz]
  --> ⊢ EX y A x.1 x.2 z.1 z.2 = ∑ x_1 ∈ range (nbl y), ∑ a ∈ range (pn y x.1 x.2), if pb y x.1 x.2 a = x_1 then pf y x.1 x.2 a * ∑ a_1 ∈ range (pn y z.1 z.2), if pb y z.1 z.2 a_1 = x_1 then pf y z.1 z.2 a_1 * A x_1 (pp y x.1 x.2 a) (pp y z.1 z.2 a_1) else 0 else 0
  rw [EX, ite_eq_right_iff.2 fun h => (sum_eq_zero fun a ha => sum_eq_zero fun c hc => if_neg (by simpa using sum_eq_zero_iff.1 (sum_eq_zero_iff.1 h a ha) c hc)).symm, sum_comm (s := range (nbl y))]
  refine sum_congr rfl fun a ha => ?_
  --> a : ℕ;  ha : a ∈ range (pn y x.1 x.2)
  --> ⊢ (∑ x_1 ∈ range (pn y z.1 z.2), if pb y x.1 x.2 a = pb y z.1 z.2 x_1 then pf y x.1 x.2 a * A (pb y x.1 x.2 a) (pp y x.1 x.2 a) (pp y z.1 z.2 x_1) * pf y z.1 z.2 x_1 else 0) = ∑ x_1 ∈ range (nbl y), …
  rw [sum_ite_eq, if_pos (mem_range.2 (k hx a ha).1), mul_sum]; sc1
  --> x✝ : x✝¹ ∈ range (pn y z.1 z.2)
  --> ⊢ (if pb y x.1 x.2 a = pb y z.1 z.2 x✝¹ then pf y x.1 x.2 a * A (pb y x.1 x.2 a) (pp y x.1 x.2 a) (pp y z.1 z.2 x✝¹) * pf y z.1 z.2 x✝¹ else 0) = pf y x.1 x.2 a * if pb y z.1 z.2 x✝¹ = pb y x.1 x.2 a then pf y z.1 z.2 x✝¹ * A (pb y x.1 x.2 a) (pp y x.1 x.2 a) (pp y z.1 z.2 x✝¹) else 0
  simp only [eq_comm (a := pb y x.1 x.2 a)]; /-> ⊢ (if pb y z.1 z.2 x✝¹ = pb y x.1 x.2 a then … else 0) = … -/ split_ifs <;> ring
lemma EX_sum (H : Sdp.Facts) {y} (hy : y<2) (A) (B : F4) : S4 M (fun p q r s => EX y A p q r s*B p q r s) =
    ∑ b ∈ range (nbl y), ∑ i ∈ range (bz y b), ∑ j ∈ range (bz y b), A b i j * ∑ x ∈ PS, ∑ z ∈ PS, EE y b i x*EE y b j z*B x.1 x.2 z.1 z.2 := by
  rw [S4P, sum_congr rfl fun x hx => sum_congr rfl fun z hz => by rw [EX_eq H hy A hx hz]]
  --> ⊢ ∑ x ∈ PS, ∑ z ∈ PS, (∑ b ∈ range (nbl y), ∑ i ∈ range (bz y b), EE y b i x * ∑ j ∈ range (bz y b), EE y b j z * A b i j) * B x.1 x.2 z.1 z.2 = …
  simp only [mul_sum, sum_mul, sum_comm (s := PS) (t := range _)]; sc1; sc1; sc1; sc1; sc1; /-> x✝⁸ : x✝⁹ ∈ range (nbl y);  x✝⁶ : x✝⁷ ∈ range (bz y x✝⁹);  x✝⁴ : x✝⁵ ∈ range (bz y x✝⁹);  x✝³ : ℕ × ℕ;  x✝² : x✝³ ∈ PS;  x✝¹ : ℕ × ℕ;  x✝ : x✝¹ ∈ PS  ⊢ EE y x✝⁹ x✝⁷ x✝³ * (EE y x✝⁹ x✝⁵ x✝¹ * A x✝⁹ x✝⁷ x✝⁵) * B x✝³.1 x✝³.2 x✝¹.1 x✝¹.2 = A x✝⁹ x✝⁷ x✝⁵ * (EE y x✝⁹ x✝⁷ x✝³ * EE y x✝⁹ x✝⁵ x✝¹ * B x✝³.1 x✝³.2 x✝¹.1 x✝¹.2) -/ ring
lemma EX_pos (H : Sdp.Facts) {y} (hy : y<2) (A) (h : ∀ b<nbl y, psd (bz y b) (A b)) : P4 M (EX y A) := fun v => by
  --> ⊢ 0 ≤ S4 M fun p q r s => EX y A p q r s * inner ℝ (v p q) (v r s)
  rw [EX_sum H hy]; refine sum_nonneg fun b hb => (Fock.sum_inner_nonneg (h b (mem_range.1 hb)) fun i => ∑ x ∈ PS, EE y b i x • v x.1 x.2).trans_eq ?_
  --> b : ℕ;  hb : b ∈ range (nbl y)
  --> ⊢ ∑ i ∈ range (bz y b), ∑ j ∈ range (bz y b), A b i j * inner ℝ (∑ x ∈ PS, EE y b i x • v x.1 x.2) (∑ x ∈ PS, EE y b j x • v x.1 x.2) = ∑ i ∈ range (bz y b), ∑ j ∈ range (bz y b), A b i j * ∑ x ∈ PS, ∑ z ∈ PS, EE y b i x * EE y b j z * inner ℝ (v x.1 x.2) (v z.1 z.2)
  sc1; sc1; congr 1; rw [sum_inner]; sc1; rw [inner_sum]; sc1; /-> x✝⁶ : x✝⁷ ∈ range (bz y b);  x✝⁴ : x✝⁵ ∈ range (bz y b);  x✝³ : ℕ × ℕ;  x✝² : x✝³ ∈ PS;  x✝¹ : ℕ × ℕ;  x✝ : x✝¹ ∈ PS  ⊢ inner ℝ (EE y b x✝⁷ x✝³ • v x✝³.1 x✝³.2) (EE y b x✝⁵ x✝¹ • v x✝¹.1 x✝¹.2) = EE y b x✝⁷ x✝³ * EE y b x✝⁵ x✝¹ * inner ℝ (v x✝³.1 x✝³.2) (v x✝¹.1 x✝¹.2) -/ rw [real_inner_smul_left, real_inner_smul_right, mul_assoc]
lemma gr_eq (f i j) : gr f i j = ∑ k ∈ range (frk f), (if i<fsz f then Lf f i k else 0)*(if j<fsz f then Lf f j k else 0) := by
  have : ∀ a b c d, gm a b c d = gmF a b c d := fun a b c d => memo_eq (gmK _) gmF a b c d
  rw [gr, this, gmF, if_pos min_le_max]
  --> ⊢ (if i < fsz f ∧ j < fsz f then ∑ k ∈ range (min (frk f) (min i j + 1)), Numerics.LT (fdo f + max i j * frk f + k) * Numerics.LT (fdo f + min i j * frk f + k) else 0) = …
  by_cases a : i<fsz f; swap; /-> a : ¬i < fsz f -/ simp [a]
  --> a : i < fsz f
  by_cases b : j<fsz f; swap; /-> b : ¬j < fsz f -/ simp [b]
  --> b : j < fsz f
  simp only [a, b, and_self, if_true]
  --> ⊢ … = ∑ x ∈ range (frk f), Lf f i x * Lf f j x
  refine sum_subset_zero_on_sdiff (range_mono (min_le_left _ _)) (fun k hk => ?_) fun k hk => ?_
  --> k : ℕ;  hk : k ∈ range (frk f) \ range (min (frk f) (min i j + 1))  ⊢ Lf f i k * Lf f j k = 0
  · simp only [mem_sdiff, mem_range] at hk
    --> hk : k < frk f ∧ ¬k < min (frk f) (min i j + 1)
    rcases (show i<k ∨ j<k by omega) with h | h <;> simp [Lf, h]
  --> k : ℕ;  hk : k ∈ range (min (frk f) (min i j + 1))
  --> ⊢ Numerics.LT (fdo f + max i j * frk f + k) * Numerics.LT (fdo f + min i j * frk f + k) = Lf f i k * Lf f j k
  · rw [mem_range] at hk; rw [Lf, Lf, if_neg (by omega), if_neg (by omega)]
    --> hk : k < min (frk f) (min i j + 1)
    --> ⊢ … = Numerics.LT (fdo f + i * frk f + k) * Numerics.LT (fdo f + j * frk f + k)
    rcases le_total i j with h | h <;> simp [h, mul_comm]
lemma shiftL (f n k) (g : ℕ → ℝ) : ∑ i ∈ range (n-k), Lf f (k+i) k*g (k+i) = ∑ i ∈ range n, Lf f i k*g i := by
  rw [← sum_Ico_eq_sum_range (fun i => Lf f i k*g i)]
  --> ⊢ ∑ k_1 ∈ Ico k n, Lf f k_1 k * g k_1 = ∑ i ∈ range n, Lf f i k * g i
  refine sum_subset (fun i h => by simp at h ⊢; omega) fun i a b => ?_
  --> i : ℕ;  a : i ∈ range n;  b : i ∉ Ico k n  ⊢ Lf f i k * g i = 0
  simp only [mem_Ico, mem_range] at a b; /-> a : i < n;  b : ¬(k ≤ i ∧ i < n) -/ rw [Lf, if_pos (by omega), zero_mul]
lemma eG_pos (H : Sdp.Facts) {y} (hy : y<2) (o) : P4 M (eG y o) :=
  EX_pos H hy (fun b => gr (o+brp y b)) fun b _ => psd_congr (psd_gram _ _ _) fun i _ j _ => (gr_eq ..).symm
def orb (a : ℕ) := ff (182+a)
@[fun_prop] lemma trial_orb (a) : Trial (orb a) := trial_ff _
lemma eri0_eq (H : Sdp.Facts) {p q r s} (hp : p<M) (hq : q<M) (hr : r<M) (hs : s<M) : eri0 p q r s = Jv 0 (orb p) (orb q) (orb r) (orb s) :=
  chain 0 og0 oc0 ta0 tb0 tc0 td0 te0 (fun p q r s => memo_eq (ta0K _) ta0F p q r s) (fun p q r s => memo_eq (tb0K _) tb0F p q r s) (fun p q r s => memo_eq (tc0K _) tc0F p q r s)
    (fun p q r s => memo_eq (td0K _) td0F p q r s) (fun p q r s => memo_eq (te0K _) te0F p q r s) (H.1 p hp) (H.1 q hq) (H.1 r hr) (H.1 s hs)
lemma block (H : Sdp.Facts) {f} (hf : f<dim 8) (t : ℕ → ℝ) : ∃ c : ℕ → ℝ,
    quad (rsz 0 f) (gr f) t ≤ 2*∑ i ∈ range (rsz 0 f), c i*t i - quad (rsz 0 f) (um f) c - 0.0000001*∑ i ∈ range (rsz 0 f), c i^2 := by
  obtain ⟨e, P⟩ := H.2.2.2.2.2.1 f hf
  --> e : fsz f = rsz 0 f
  --> P : psd (frk f) fun k l => ↑(if k = l then 1 else 0) - ∑ i ∈ range (rsz 0 f - k), Lf f (k + i) k * ul 0 f l (k + i)
  let z := fun k => ∑ i ∈ range (rsz 0 f), t i*Lf f i k
  refine ⟨fun i => ∑ k ∈ range (frk f), z k*Lf f i k, ?_⟩
  --> ⊢ quad (rsz 0 f) (gr f) t ≤ (2 * ∑ i ∈ range (rsz 0 f), (fun i => ∑ k ∈ range (frk f), z k * Lf f i k) i * t i - quad (rsz 0 f) (um f) fun i => ∑ k ∈ range (frk f), z k * Lf f i k) - 1e-7 * ∑ i ∈ range (rsz 0 f), (fun i => ∑ k ∈ range (frk f), z k * Lf f i k) i ^ 2
  have a : quad (rsz 0 f) (gr f) t = ∑ k ∈ range (frk f), z k^2 := by
    simp only [z, sq, sum_mul_sum]; rw [sum_comm]; refine sum_congr rfl fun i hi => ?_
    --> i : ℕ;  hi : i ∈ range (rsz 0 f)
    --> ⊢ ∑ j ∈ range (rsz 0 f), t i * gr f i j * t j = ∑ x ∈ range (frk f), ∑ j ∈ range (rsz 0 f), t i * Lf f i x * (t j * Lf f j x)
    rw [sum_comm]; refine sum_congr rfl fun j hj => ?_
    --> j : ℕ;  hj : j ∈ range (rsz 0 f)
    --> ⊢ t i * gr f i j * t j = ∑ x ∈ range (frk f), t i * Lf f i x * (t j * Lf f j x)
    simp only [gr_eq, e, mem_range.1 hi, mem_range.1 hj, if_true, mul_sum, sum_mul]; sc1; /-> x✝ : x✝¹ ∈ range (frk f)  ⊢ t i * (Lf f i x✝¹ * Lf f j x✝¹) * t j = t i * Lf f i x✝¹ * (t j * Lf f j x✝¹) -/ ring
  have b : ∑ i ∈ range (rsz 0 f), (∑ k ∈ range (frk f), z k*Lf f i k)*t i = ∑ k ∈ range (frk f), z k^2 := by
    simp only [sum_mul]; rw [sum_comm]; sc1; rw [sq]; simp only [mul_assoc, ← mul_sum, mul_comm (Lf _ _ _)]; /-> x✝ : x✝¹ ∈ range (frk f)  ⊢ z x✝¹ * ∑ i ∈ range (rsz 0 f), t i * Lf f i x✝¹ = z x✝¹ * z x✝¹ -/ rfl
  simp only [fun k l => shiftL f (rsz 0 f) k (ul 0 f l)] at P
  --> P : psd (frk f) fun k l => ↑(if k = l then 1 else 0) - ∑ i ∈ range (rsz 0 f), Lf f i k * ul 0 f l i
  have s2 (i l) := shiftL f (rsz 0 f) l (um f i)
  --> s2 : ∀ (i l : ℕ), ∑ i_1 ∈ range (rsz 0 f - l), Lf f (l + i_1) l * um f i (l + i_1) = ∑ i_1 ∈ range (rsz 0 f), Lf f i_1 l * um f i i_1
  simp only [mul_comm (Lf _ _ _) (um _ _ _)] at s2
  --> s2 : ∀ (i l : ℕ), ∑ x ∈ range (rsz 0 f - l), um f i (l + x) * Lf f (l + x) l = ∑ x ∈ range (rsz 0 f), um f i x * Lf f x l
  have c := quad_le P z
  --> c : quad (frk f) (fun i j => ∑ i_1 ∈ range (rsz 0 f), Lf f i_1 i * ul 0 f j i_1) z ≤ quad (frk f) (fun i j => ↑(if i = j then 1 else 0)) z
  have u : ∀ a b c d, ul a b c d = ulF a b c d := fun a b c d => memo_eq (ulK _) ulF a b c d
  have d := quad_conj (n := rsz 0 f) (A := fun i j => um f i j + if i=j then 0.0000001 else 0) (range (frk f)) (fun k i => Lf f i k) z
  --> d : (quad (rsz 0 f) (fun i j => um f i j + if i = j then 1e-7 else 0) fun i => ∑ a ∈ range (frk f), z a * Lf f i a) = ∑ a ∈ range (frk f), ∑ b ∈ range (frk f), (z a * ∑ i ∈ range (rsz 0 f), ∑ j ∈ range (rsz 0 f), Lf f i a * (um f i j + if i = j then 1e-7 else 0) * Lf f j b) * z b
  rw [quad_add, quad_diagonal, ← mul_sum] at d
  --> d : (quad (rsz 0 f) (um f) …) + 1e-7 * ∑ i ∈ range (rsz 0 f), (∑ a ∈ range (frk f), z a * Lf f i a) ^ 2 = …
  push_cast at c; rw [quad_diagonal] at c; simp only [one_mul] at c
  --> c : quad (frk f) (fun i j => ∑ i_1 ∈ range (rsz 0 f), Lf f i_1 i * ul 0 f j i_1) z ≤ ∑ x ∈ range (frk f), z x ^ 2
  have := (d.trans_le (le_of_eq_of_le (by
    --> ⊢ ∑ a ∈ range (frk f), ∑ b ∈ range (frk f), (z a * ∑ i ∈ range (rsz 0 f), ∑ j ∈ range (rsz 0 f), Lf f i a * (um f i j + if i = j then 1e-7 else 0) * Lf f j b) * z b = quad (frk f) (fun i j => ∑ i_1 ∈ range (rsz 0 f), Lf f i_1 i * ul 0 f j i_1) z
    sc1; sc1; congr 2; refine sum_congr rfl fun i hi => ?_
    --> x✝² : x✝³ ∈ range (frk f);  x✝ : x✝¹ ∈ range (frk f);  i : ℕ;  hi : i ∈ range (rsz 0 f)
    --> ⊢ ∑ j ∈ range (rsz 0 f), Lf f i x✝³ * … * Lf f j x✝¹ = Lf f i x✝³ * ul 0 f x✝¹ i
    simp only [u, ulF, s2, mul_assoc, ← mul_sum, add_mul, sum_add_distrib, ite_mul, zero_mul, sum_ite_eq, if_pos hi]) c))
  --> this : (quad (rsz 0 f) (um f) fun i => ∑ a ∈ range (frk f), z a * Lf f i a) + 1e-7 * ∑ i ∈ range (rsz 0 f), (∑ a ∈ range (frk f), z a * Lf f i a) ^ 2 ≤ ∑ x ∈ range (frk f), z x ^ 2
  rw [a, b]; /-> ⊢ ∑ k ∈ range (frk f), z k ^ 2 ≤ (2 * ∑ k ∈ range (frk f), z k ^ 2 - …) - … -/ linarith
lemma baz (H : Sdp.Facts) (t : ℕ → ℕ → ℝ) : ∃ c : ℕ×ℕ → ℝ, S4 M (fun p q r s => eG 0 0 p q r s*(t p q*t r s)) ≤
    2*∑ x ∈ PS, c x*t x.1 x.2 - ∑ x ∈ PS, c x*∑ z ∈ PS, c z*eri0 x.1 z.1 x.2 z.2 := by
  let T := fun b i => ∑ x ∈ PS, EE 0 b i x*t x.1 x.2
  choose! c hc using fun b (hb : b<nbl 0) => block H (H.2.2.1.1 b hb) (T b)
  --> c : ℕ → ℕ → ℝ
  --> hc : ∀ b < nbl 0, quad (rsz 0 (brp 0 b)) (gr (brp 0 b)) (T b) ≤ 2 * ∑ i ∈ range (rsz 0 (brp 0 b)), c b i * T b i - quad (rsz 0 (brp 0 b)) (um (brp 0 b)) (c b) - 1e-7 * ∑ i ∈ range (rsz 0 (brp 0 b)), c b i ^ 2
  refine ⟨fun x => ∑ α ∈ FS 0, c α.1 α.2*EE 0 α.1 α.2 x, ?_⟩
  --> ⊢ … ≤ 2 * ∑ x ∈ PS, (fun x => ∑ α ∈ FS 0, c α.fst α.snd * EE 0 α.fst α.snd x) x * t x.1 x.2 - ∑ x ∈ PS, (fun x => ∑ α ∈ FS 0, c α.fst α.snd * EE 0 α.fst α.snd x) x * ∑ z ∈ PS, (fun x => ∑ α ∈ FS 0, c α.fst α.snd * EE 0 α.fst α.snd x) z * eri0 x.1 z.1 x.2 z.2
  have e1 : S4 M (fun p q r s => eG 0 0 p q r s*(t p q*t r s)) = ∑ b ∈ range (nbl 0), quad (bz 0 b) (gr (brp 0 b)) (T b) := by
    refine (EX_sum H (y := 0) (by simp) (fun b => gr (0+brp 0 b)) _).trans ?_
    --> ⊢ ∑ b ∈ range (nbl 0), ∑ i ∈ range (bz 0 b), ∑ j ∈ range (bz 0 b), gr (0 + brp 0 b) i j * ∑ x ∈ PS, ∑ z ∈ PS, EE 0 b i x * EE 0 b j z * (t x.1 x.2 * t z.1 z.2) = …
    sc1; sc1; sc1; rw [zero_add, mul_right_comm, mul_comm]; congr 1; rw [sum_mul_sum]; sc1; sc1; /-> x✝⁹ : ℕ;  x✝⁸ : x✝⁹ ∈ range (nbl 0);  x✝⁷ : ℕ;  x✝⁶ : x✝⁷ ∈ range (bz 0 x✝⁹);  x✝⁵ : ℕ;  x✝⁴ : x✝⁵ ∈ range (bz 0 x✝⁹);  x✝³ : ℕ × ℕ;  x✝² : x✝³ ∈ PS;  x✝¹ : ℕ × ℕ;  x✝ : x✝¹ ∈ PS  ⊢ EE 0 x✝⁹ x✝⁷ x✝³ * EE 0 x✝⁹ x✝⁵ x✝¹ * (t x✝³.1 x✝³.2 * t x✝¹.1 x✝¹.2) = EE 0 x✝⁹ x✝⁷ x✝³ * t x✝³.1 x✝³.2 * (EE 0 x✝⁹ x✝⁵ x✝¹ * t x✝¹.1 x✝¹.2) -/ ring
  have sw (F : ℕ×ℕ → ℝ) : ∑ x ∈ PS, (∑ α ∈ FS 0, c α.1 α.2*EE 0 α.1 α.2 x)*F x = ∑ α ∈ FS 0, c α.1 α.2*∑ x ∈ PS, EE 0 α.1 α.2 x*F x := by
    simp only [sum_mul, mul_sum, mul_assoc]; /-> ⊢ ∑ x ∈ PS, ∑ x_1 ∈ FS 0, c x_1.fst x_1.snd * (EE 0 x_1.fst x_1.snd x * F x) = ∑ x ∈ FS 0, ∑ i ∈ PS, c x.fst x.snd * (EE 0 x.fst x.snd i * F i) -/ exact sum_comm
  have mF {α : Ft} (h : α ∈ FS 0) : α.1<nbl 0 ∧ α.2<bz 0 α.1 := by simpa [FS] using h
  have fe {α} (h : α ∈ FS 0) (F : ℕ×ℕ → ℝ) : ∑ x ∈ PS, EE 0 α.1 α.2 x*F x = ∑ k ∈ range (fN α.1 α.2), fV α.1 α.2 k*F (fP α.1 α.2 k, fQ α.1 α.2 k) := by
    obtain ⟨a, b⟩ := H.2.2.2.1 _ (mF h).1 _ (mF h).2
    --> a : ∀ k < fN α.fst α.snd, fP α.fst α.snd k < M ∧ fQ α.fst α.snd k < M
    --> b : ∀ p < M, ∀ q < M, (∑ k ∈ range (fN α.fst α.snd), if fP α.fst α.snd k = p ∧ fQ α.fst α.snd k = q then fV α.fst α.snd k else 0) = ∑ a ∈ range (pn 0 p q), if pb 0 p q a = α.fst ∧ pp 0 p q a = α.snd then pf 0 p q a else 0
    rw [sum_congr rfl fun x hx => by rw [EE, ← b x.1 (by simp [PS] at hx; exact hx.1) x.2 (by simp [PS] at hx; exact hx.2), sum_mul], sum_comm]
    --> ⊢ ∑ y ∈ range (fN α.fst α.snd), ∑ x ∈ PS, (if fP α.fst α.snd y = x.1 ∧ fQ α.fst α.snd y = x.2 then fV α.fst α.snd y else 0) * F x = …
    refine sum_congr rfl fun k hk => ?_
    --> k : ℕ;  hk : k ∈ range (fN α.fst α.snd)
    --> ⊢ ∑ x ∈ PS, (if fP α.fst α.snd k = x.1 ∧ fQ α.fst α.snd k = x.2 then fV α.fst α.snd k else 0) * F x = …
    simp [PS, sum_product, ite_and, a k (mem_range.1 hk)]
  simp only [sw]
  --> ⊢ … ≤ 2 * ∑ α ∈ FS 0, c α.fst α.snd * ∑ x ∈ PS, EE 0 α.fst α.snd x * t x.1 x.2 - ∑ α ∈ FS 0, c α.fst α.snd * ∑ x ∈ PS, EE 0 α.fst α.snd x * ∑ α ∈ FS 0, c α.fst α.snd * ∑ x_1 ∈ PS, EE 0 α.fst α.snd x_1 * eri0 x.1 x_1.1 x.2 x_1.2
  have e2 : ∑ α ∈ FS 0, c α.1 α.2*∑ x ∈ PS, EE 0 α.1 α.2 x*∑ β ∈ FS 0, c β.1 β.2*∑ z ∈ PS, EE 0 β.1 β.2 z*eri0 x.1 z.1 x.2 z.2 ≤
      ∑ α ∈ FS 0, ∑ β ∈ FS 0, (c α.1 α.2*(if α.1=β.1 then um (brp 0 α.1) α.2 β.2 else 0)*c β.1 β.2 + 0.0000000000005*(c α.1 α.2^2+c β.1 β.2^2)) := by
    refine sum_le_sum fun α ha => ?_
    --> α : Ft;  ha : α ∈ FS 0
    --> ⊢ c α.fst α.snd * ∑ x ∈ PS, EE 0 α.fst α.snd x * ∑ β ∈ FS 0, c β.fst β.snd * ∑ z ∈ PS, EE 0 β.fst β.snd z * eri0 x.1 z.1 x.2 z.2 ≤ ∑ β ∈ FS 0, ((c α.fst α.snd * if α.fst = β.fst then um (brp 0 α.fst) α.snd β.snd else 0) * c β.fst β.snd + 5e-13 * (c α.fst α.snd ^ 2 + c β.fst β.snd ^ 2))
    simp only [mul_sum (FS 0)]; rw [sum_comm, mul_sum]; refine sum_le_sum fun β hb => ?_
    --> β : Ft;  hb : β ∈ FS 0  ⊢ c α.fst α.snd * ∑ x ∈ PS, EE 0 α.fst α.snd x * (c β.fst β.snd * …) ≤ … + …
    simp only [mul_left_comm _ (c β.1 β.2), ← mul_sum, fe ha, fe hb]
    --> ⊢ c β.fst β.snd * (c α.fst α.snd * ∑ x ∈ range (fN α.fst α.snd), fV α.fst α.snd x * ∑ x_1 ∈ range (fN β.fst β.snd), fV β.fst β.snd x_1 * eri0 (fP α.fst α.snd x) (fP β.fst β.snd x_1) (fQ α.fst α.snd x) (fQ β.fst β.snd x_1)) ≤ …
    simp only [mul_comm (fV β.1 _ _) (eri0 _ _ _ _)]; rw [← uf]
    --> ⊢ c β.fst β.snd * (c α.fst α.snd * uf α.fst α.snd β.fst β.snd) ≤ …
    obtain ⟨l, u⟩ := abs_le.1 (H.2.2.2.2.1 _ (mF ha).1 _ (mF ha).2 _ (mF hb).1 _ (mF hb).2)
    --> l : -1e-12 ≤ uf α.fst α.snd β.fst β.snd - if α.fst = β.fst then um (brp 0 α.fst) α.snd β.snd else 0
    --> u : (uf α.fst α.snd β.fst β.snd - if α.fst = β.fst then um (brp 0 α.fst) α.snd β.snd else 0) ≤ 1e-12
    linear_combination (c α.1 α.2+c β.1 β.2)^2/4*u + (c α.1 α.2-c β.1 β.2)^2/4*l
  have e3 : ∑ α ∈ FS 0, ∑ β ∈ FS 0, c α.1 α.2*(if α.1=β.1 then um (brp 0 α.1) α.2 β.2 else 0)*c β.1 β.2 = ∑ b ∈ range (nbl 0), quad (bz 0 b) (um (brp 0 b)) (c b) := by
    simp only [FS, sum_sigma]; refine sum_congr rfl fun b hb => ?_; sc1; /-> b : ℕ;  hb : b ∈ range (nbl 0);  x✝¹ : ℕ;  x✝ : x✝¹ ∈ range (bz 0 b)  ⊢ ∑ x ∈ range (nbl 0), ∑ x_1 ∈ range (bz 0 x), (c b x✝¹ * if b = x then um (brp 0 b) x✝¹ x_1 else 0) * c x x_1 = ∑ j ∈ range (bz 0 b), c b x✝¹ * um (brp 0 b) x✝¹ j * c b j -/ simp [mem_range.1 hb]
  have e4 : ((FS 0).card:ℝ) ≤ 100000 := by norm_cast; /-> ⊢ #(FS 0) ≤ 100000 -/ simpa [FS] using H.2.2.1.2
  have e5 := mul_le_mul_of_nonneg_right e4 (show 0 ≤ ∑ α ∈ FS 0, c α.1 α.2^2 by positivity)
  --> e5 : ↑(#(FS 0)) * ∑ α ∈ FS 0, c α.fst α.snd ^ 2 ≤ 100000 * ∑ α ∈ FS 0, c α.fst α.snd ^ 2
  simp only [sum_add_distrib, e3, ← mul_sum, sum_const, nsmul_eq_mul] at e2
  --> e2 : … ≤ ∑ b ∈ range (nbl 0), quad (bz 0 b) (um (brp 0 b)) (c b) + 5e-13 * (↑(#(FS 0)) * ∑ x ∈ FS 0, c x.fst x.snd ^ 2 + ↑(#(FS 0)) * ∑ x ∈ FS 0, c x.fst x.snd ^ 2)
  have e6 := sum_le_sum fun b hb => hc b (mem_range.1 hb)
  --> e6 : ∑ i ∈ range (nbl 0), quad (rsz 0 (brp 0 i)) (gr (brp 0 i)) (T i) ≤ ∑ i ∈ range (nbl 0), (2 * ∑ i_1 ∈ range (rsz 0 (brp 0 i)), c i i_1 * T i i_1 - quad (rsz 0 (brp 0 i)) (um (brp 0 i)) (c i) - 1e-7 * ∑ i_1 ∈ range (rsz 0 (brp 0 i)), c i i_1 ^ 2)
  simp only [sum_sub_distrib, ← mul_sum, ← bz.eq_1] at e6
  --> e6 : ∑ x ∈ range (nbl 0), quad (bz 0 x) (gr (brp 0 x)) (T x) ≤ 2 * ∑ i ∈ range (nbl 0), ∑ x ∈ range (bz 0 i), c i x * T i x - ∑ x ∈ range (nbl 0), quad (bz 0 x) (um (brp 0 x)) (c x) - 1e-7 * ∑ i ∈ range (nbl 0), ∑ x ∈ range (bz 0 i), c i x ^ 2
  have e7 : ∑ α ∈ FS 0, c α.1 α.2^2 = ∑ b ∈ range (nbl 0), ∑ i ∈ range (bz 0 b), c b i^2 := sum_sigma ..
  have e8 : ∑ α ∈ FS 0, c α.1 α.2*∑ x ∈ PS, EE 0 α.1 α.2 x*t x.1 x.2 = ∑ b ∈ range (nbl 0), ∑ i ∈ range (bz 0 b), c b i*T b i := sum_sigma ..
  linarith

lemma sd {p} (h : p ∈ range M) (F : ℕ → ℝ) : ∑ r ∈ range M, δ p r*F r = F p := by simp [δ, mem_range.1 h]
lemma k24 (f : F4) : S4 M (fun p q r s => δ q s*f p q r s) = S2 M fun p r => ∑ t ∈ range M, f p t r t := by
  rw [S4_23]; sc1; sc1; /-> x✝³ : ℕ;  x✝² : x✝³ ∈ range M;  x✝¹ : ℕ;  x✝ : x✝¹ ∈ range M  ⊢ ∑ r ∈ range M, ∑ s ∈ range M, (fun p q r s => δ r s * f p r q s) x✝³ x✝¹ r s = (fun p r => ∑ t ∈ range M, f p t r t) x✝³ x✝¹ -/ exact sum_congr rfl fun t h => sd h _
lemma k13 (f : F4) : S4 M (fun p q r s => δ p r*f p q r s) = S2 M fun p r => ∑ t ∈ range M, f t p t r := by rw [S4_12, S4_34, k24]
lemma k14 (f : F4) : S4 M (fun p q r s => δ p s*f p q r s) = S2 M fun p r => ∑ t ∈ range M, f t p r t := by rw [S4_12, k24]
lemma k23 (f : F4) : S4 M (fun p q r s => δ q r*f p q r s) = S2 M fun p r => ∑ t ∈ range M, f p t t r := by rw [S4_34, k24]
lemma S2_add (f g) : S2 M (fun p q => f p q + g p q) = S2 M f + S2 M g := by simp only [S2, sum_add_distrib]
lemma S2_sub (f g) : S2 M (fun p q => f p q - g p q) = S2 M f - S2 M g := by simp only [S2, sum_sub_distrib]
lemma S2_mul (c f) : S2 M (fun p q => c*f p q) = c*S2 M f := by simp only [S2, mul_sum]
lemma S2_d (f : ℕ → ℕ → ℝ) : S2 M (fun p q => δ p q*f p q) = ∑ p ∈ range M, f p p := sum_congr rfl fun _ h => sd h _
lemma rs_eq (H : Sdp.Facts) {j} (hj : j<2) : S4 M (fun p q r s => |xs j p q r s-eS j p q r s|) = ∑ p ∈ range M, ∑ q ∈ range M, ∑ r ∈ range M, ∑ s ∈ range M, rs j p q r s := by
  obtain ⟨A, B, -⟩ := H.2.2.2.2.2.2.2.2.2.2
  --> A : ∀ k < 2, ∀ y < 2, ∀ p < M, ∀ q < M, ∀ a < pn y p q, (lab k p + lab k q) % 2 = blb k y (pb y p q a)
  --> B : ∀ k < 2, ∀ j < 2, ∀ p < M, ∀ q < M, lab k p = lab k q ∨ y1 j 0 p q - y1 j 1 p q = 0
  refine sum_congr rfl fun p hp => sum_congr rfl fun q hq => sum_congr rfl fun r hr => sum_congr rfl fun s hs => ?_
  --> p : ℕ;  hp : p ∈ range M;  q : ℕ;  hq : q ∈ range M;  r : ℕ;  hr : r ∈ range M;  s : ℕ
  --> hs : s ∈ range M  ⊢ (fun p q r s => |xs j p q r s - eS j p q r s|) p q r s = rs j p q r s
  rw [mem_range] at hp hq hr hs
  --> hp : p < M;  hq : q < M;  hr : r < M;  hs : s < M
  refine (ite_eq_left_iff.2 fun h => ?_).symm
  --> h : ¬((lab 0 p + lab 0 q + lab 0 r + lab 0 s) % 2 = 0 ∧ (lab 1 p + lab 1 q + lab 1 r + lab 1 s) % 2 = 0)
  --> ⊢ 0 = (fun p q r s => |xs j p q r s - eS j p q r s|) p q r s
  obtain ⟨k, hk, o⟩ : ∃ k<2, (lab k p+lab k q+lab k r+lab k s)%2 ≠ 0 := (not_and_or.1 h).elim (fun h => ⟨0, by simp, h⟩) fun h => ⟨1, by simp, h⟩
  have S (y p q r s) (h : y<2 ∧ p<M ∧ q<M ∧ r<M ∧ s<M ∧ (lab k p+lab k q+lab k r+lab k s)%2 ≠ 0) : same y p q r s = 0 :=
    sum_eq_zero fun a ha => sum_eq_zero fun c hc => if_neg fun e => by
      --> hp : p✝ < M;  hq : q✝ < M;  hr : r✝ < M;  hs : s✝ < M
      --> h✝ : ¬((lab 0 p✝ + lab 0 q✝ + lab 0 r✝ + lab 0 s✝) % 2 = 0 ∧ (lab 1 p✝ + lab 1 q✝ + lab 1 r✝ + lab 1 s✝) % 2 = 0)
      --> o : (lab k p✝ + lab k q✝ + lab k r✝ + lab k s✝) % 2 ≠ 0;  y : ℕ
      --> h : y < 2 ∧ p < M ∧ q < M ∧ r < M ∧ s < M ∧ (lab k p + lab k q + lab k r + lab k s) % 2 ≠ 0;  a : ℕ
      --> ha : a ∈ range (pn y p q);  c : ℕ;  hc : c ∈ range (pn y r s);  e : pb y p q a = pb y r s c  ⊢ False
      have x := A k hk y h.1 p h.2.1 q h.2.2.1 a (mem_range.1 ha); have z := A k hk y h.1 r h.2.2.2.1 s h.2.2.2.2.1 c (mem_range.1 hc)
      --> x : (lab k p + lab k q) % 2 = blb k y (pb y p q a)
      --> z : (lab k r + lab k s) % 2 = blb k y (pb y r s c)
      rw [e] at x; /-> x : (lab k p + lab k q) % 2 = blb k y (pb y r s c) -/ omega
  clear h
  have X (p q r s) (h : p<M ∧ q<M ∧ r<M ∧ s<M ∧ (lab k p+lab k q+lab k r+lab k s)%2 ≠ 0) : xr j p q r s = 0 := by
    simp (disch := omega) only [xr, yT, yQ, yG, eG, S, if_true]
    --> ⊢ ((0 + 0) / 2 - 0 - 0 + 0 + if q = s then y1 j 0 p r - y1 j 1 p r - if p = r then yN j else 0 else 0) = 0
    by_cases e : q=s
    --> e : q = s
    · subst e; rw [(B k hk j hj p h.1 r h.2.2.1).resolve_left (by omega)]; /-> hs : s < M;  o : (lab k p✝ + lab k q✝ + lab k r✝ + lab k s) % 2 ≠ 0;  h : p < M ∧ q < M ∧ r < M ∧ q < M ∧ (lab k p + lab k q + lab k r + lab k q) % 2 ≠ 0  ⊢ ((0 + 0) / 2 - 0 - 0 + 0 + if q = q then 0 - if p = r then yN j else 0 else 0) = 0 -/ simp [show p≠r by rintro rfl; /-> hr : r < M;  o : (lab k p✝ + lab k q✝ + lab k r + lab k s) % 2 ≠ 0;  h : p < M ∧ q < M ∧ p < M ∧ q < M ∧ (lab k p + lab k q + lab k p + lab k q) % 2 ≠ 0  ⊢ False -/ omega]
    --> e : ¬q = s
    · simp [e]
  simp (disch := omega) only [xs, X, eS, S, if_true]; /-> ⊢ 0 = |(if j = 0 then (0 + 0) / 2 else (0 + 0 - 0 - 0) / 4) - 0| -/ simp
lemma sdp (H : Sdp.Facts) {j} (hj : j<2) {cnt} (m : SpinOrbitals (·%2) cnt) (hc : ∀ s<2-j, cnt s=4) :
    low j ≤ tau*S2 M (fun p q => zz j p q*g1 m (2-j) p q) + S4 M (fun p q r s => eG 0 0 p q r s*g2 m (2-j) p q r s)/2 := by
  have hn : 2-j=1 ∨ 2-j=2 := by omega
  obtain ⟨hS, hY, hR, -⟩ := H.2.2.2.2.2.2
  --> hS : ∀ j < 2, ∀ f < dim 8, psd (rsz 0 f) fun i k => sm j f i k
  --> hY : ∀ j < 2, ∀ k < 3, psd M fun p q => y1 j k p q;  hR : ∀ j < 2, psd M fun p q => rm j p q
  have D := cD m (n := 2-j) (Y := eS j) (EX_pos H (y := 0) (by simp) (fun b => sm j (brp 0 b)) fun b hb => hS j hj _ (H.2.2.1.1 b hb))
  --> D : 0 ≤ S4 M fun p q r s => eS j p q r s * g2 m (2 - j) p q r s
  have Q := cQ m hn (Y := yQ j) (eG_pos H (by simp) _)
  --> Q : 0 ≤ S4 M fun p q r s => yQ j p q r s * g2 m (2 - j) p q r s + (↑(2 - j) ^ 2 * (δ p r * (δ q s * yQ j p q r s)) - ↑(2 - j) * (δ p s * (δ q r * yQ j p q r s))) - ↑(2 - j) * (δ p r * (yQ j p q r s * g1 m (2 - j) q s)) - ↑(2 - j) * (δ q s * (yQ j p q r s * g1 m (2 - j) p r)) + δ p s * (yQ j p q r s * g1 m (2 - j) q r) + δ q r * (yQ j p q r s * g1 m (2 - j) p s)
  have G := cG m hn (Y := yG j) (eG_pos H (by simp) _)
  --> G : 0 ≤ S4 M fun p q r s => δ q s * (yG j p q r s * g1 m (2 - j) p r) + yG j p q r s * g2 m (2 - j) p s q r
  have T := cT m hn (Y := yT j) (eG_pos H (by simp) _)
  --> T : 0 ≤ S4 M fun p q r s => (↑(2 - j) - 1 / 2) * (δ q s * (yT j p q r s * g1 m (2 - j) p r)) - 1 / 2 * (yT j p q r s * g2 m (2 - j) p s q r) - yT j p q r s * g2 m (2 - j) p s r q
  have C := cC m hn hc (hY j hj 0 (by simp))
  --> C : 0 ≤ S2 M fun p q => y1 j 0 p q * ((4 * ↑(2 - j) - 1) * g1 m (2 - j) p q - ∑ r ∈ range M, g2 m (2 - j) p r q r)
  have Hh := cH m hn hc (hY j hj 1 (by simp))
  --> Hh : 0 ≤ S2 M fun p q => y1 j 1 p q * (↑(2 - j) * (4 * ↑(2 - j) - ∑ r ∈ range M, g1 m (2 - j) r r) * δ p q - ((4 * ↑(2 - j) - 1) * g1 m (2 - j) p q - ∑ r ∈ range M, g2 m (2 - j) p r q r))
  have h := ch m hn (hY j hj 2 (by simp))
  --> h : 0 ≤ S2 M fun p q => y1 j 2 p q * (↑(2 - j) * δ p q - g1 m (2 - j) p q)
  have N := mul_nonneg (show 0 ≤ yN j from abs_nonneg _) (cN m hn (M := M))
  --> N : 0 ≤ yN j * (∑ p ∈ range M, ∑ q ∈ range M, g2 m (2 - j) p q p q - 2 * (4 * ↑(2 - j) - 1) * ∑ p ∈ range M, g1 m (2 - j) p p + 4 * ↑(2 - j) * (4 * ↑(2 - j) - 1))
  have R := cg m (n := 2-j) (hR j hj)
  --> R : 0 ≤ S2 M fun p q => rm j p q * g1 m (2 - j) p q
  have ab := g2_abs m hn
  --> ab : ∀ (p q r s : ℕ), |g2 m (2 - j) p q r s| ≤ 4
  have sw := g2_swap m (2-j)
  --> sw : ∀ (p q r s : ℕ), g2 m (2 - j) p q r s = g2 m (2 - j) q p s r
  have an (h : j≠0) (p q r s) : g2 m (2-j) p q r s = -g2 m (2-j) p q s r := by rw [show 2-j=1 by omega]; /-> ⊢ g2 m 1 p q r s = -g2 m 1 p q s r -/ exact g2_anti ..
  generalize g1 m (2-j) = γ at *; generalize g2 m (2-j) = Γ at *
  --> γ : ℕ → ℕ → ℝ;  h : 0 ≤ S2 M fun p q => y1 j 2 p q * (↑(2 - j) * δ p q - γ p q)
  --> R : 0 ≤ S2 M fun p q => rm j p q * γ p q;  Γ : ℕ → ℕ → ℕ → ℕ → ℝ
  --> D : 0 ≤ S4 M fun p q r s => eS j p q r s * Γ p q r s;  ab : ∀ (p q r s : ℕ), |Γ p q r s| ≤ 4
  --> sw : ∀ (p q r s : ℕ), Γ p q r s = Γ q p s r;  an : j ≠ 0 → ∀ (p q r s : ℕ), Γ p q r s = -Γ p q s r
  --> Q : 0 ≤ S4 M fun p q r s => yQ j p q r s * Γ p q r s + … - ↑(2 - j) * (δ p r * (yQ j p q r s * γ q s)) - ↑(2 - j) * (δ q s * (yQ j p q r s * γ p r)) + δ p s * (yQ j p q r s * γ q r) + δ q r * (yQ j p q r s * γ p s)
  --> G : 0 ≤ S4 M fun p q r s => δ q s * (yG j p q r s * γ p r) + yG j p q r s * Γ p s q r
  --> T : 0 ≤ S4 M fun p q r s => (↑(2 - j) - 1 / 2) * (δ q s * (yT j p q r s * γ p r)) - 1 / 2 * (yT j p q r s * Γ p s q r) - yT j p q r s * Γ p s r q
  --> C : 0 ≤ S2 M fun p q => y1 j 0 p q * ((4 * ↑(2 - j) - 1) * γ p q - ∑ r ∈ range M, Γ p r q r)
  --> Hh : 0 ≤ S2 M fun p q => y1 j 1 p q * (↑(2 - j) * (4 * ↑(2 - j) - ∑ r ∈ range M, γ r r) * δ p q - ((4 * ↑(2 - j) - 1) * γ p q - ∑ r ∈ range M, Γ p r q r))
  --> N : 0 ≤ yN j * (∑ p ∈ range M, ∑ q ∈ range M, Γ p q p q - 2 * (4 * ↑(2 - j) - 1) * ∑ p ∈ range M, γ p p + 4 * ↑(2 - j) * (4 * ↑(2 - j) - 1))
  --> ⊢ low j ≤ (tau * S2 M fun p q => zz j p q * γ p q) + (S4 M fun p q r s => eG 0 0 p q r s * Γ p q r s) / 2
  have E1 : S4 M (fun p q r s => eS j p q r s*Γ p q r s - 4*|xs j p q r s-eS j p q r s|) ≤ S4 M fun p q r s => xs j p q r s*Γ p q r s := by
    refine sum_le_sum fun p _ => sum_le_sum fun q _ => sum_le_sum fun r _ => sum_le_sum fun s _ => ?_
    --> p : ℕ;  x✝³ : p ∈ range M;  q : ℕ;  x✝² : q ∈ range M;  r : ℕ;  x✝¹ : r ∈ range M;  s : ℕ
    --> x✝ : s ∈ range M  ⊢ (fun p q r s => …) p q r s ≤ (fun p q r s => xs j p q r s * Γ p q r s) p q r s
    have := neg_abs_le ((xs j p q r s-eS j p q r s)*Γ p q r s); rw [abs_mul] at this
    --> this : -(|xs j p q r s - eS j p q r s| * |Γ p q r s|) ≤ (xs j p q r s - eS j p q r s) * Γ p q r s
    have k := mul_le_mul_of_nonneg_left (ab p q r s) (abs_nonneg (xs j p q r s-eS j p q r s))
    --> k : |xs j p q r s - eS j p q r s| * |Γ p q r s| ≤ |xs j p q r s - eS j p q r s| * 4
    dsimp only; /-> ⊢ eS j p q r s * Γ p q r s - 4 * |xs j p q r s - eS j p q r s| ≤ xs j p q r s * Γ p q r s -/ linear_combination this + k
  have E2 : S4 M (fun p q r s => xs j p q r s*Γ p q r s) = S4 M fun p q r s => xr j p q r s*Γ p q r s := by
    have a (X : F4) : S4 M (fun p q r s => X q p s r*Γ p q r s) = S4 M fun p q r s => X p q r s*Γ p q r s := by
      rw [S4_12, S4_34]; /-> ⊢ (S4 M fun p q r s => X p q r s * Γ q p s r) = S4 M fun p q r s => X p q r s * Γ p q r s -/ exact S4_congr fun p q r s => by rw [sw]
    unfold xs; split_ifs with h <;> simp only [div_eq_inv_mul, mul_assoc, S4_mul, add_mul, sub_mul, S4_add, S4_sub]
    --> h : j = 0
    --> ⊢ 2⁻¹ * ((S4 M …) + S4 M fun p q r s => xr j q p s r * Γ p q r s) = S4 M fun p q r s => xr j p q r s * Γ p q r s
    · rw [a (xr j)]; /-> ⊢ 2⁻¹ * (… + …) = S4 M fun p q r s => xr j p q r s * Γ p q r s -/ ring
    --> h : ¬j = 0
    --> ⊢ 4⁻¹ * ((((S4 M …) + S4 M fun p q r s => xr j q p s r * Γ p q r s) - S4 M fun p q r s => xr j p q s r * Γ p q r s) - S4 M fun p q r s => xr j q p r s * Γ p q r s) = S4 M fun p q r s => xr j p q r s * Γ p q r s
    have b : S4 M (fun p q r s => xr j p q s r*Γ p q r s) = -1*S4 M fun p q r s => xr j p q r s*Γ p q r s := by
      rw [S4_34, ← S4_mul]; /-> ⊢ (S4 M fun p q r s => xr j p q r s * Γ p q s r) = S4 M fun p q r s => -1 * (xr j p q r s * Γ p q r s) -/ exact S4_congr fun p q r s => by rw [an h]; /-> p q r s : ℕ  ⊢ xr j p q r s * -Γ p q r s = -1 * (xr j p q r s * Γ p q r s) -/ ring
    linear_combination (a (xr j) - a (fun p q r s => xr j p q s r) - 2*b)/4
  have E3 : S4 M (fun p q r s => xr j p q r s*Γ p q r s) = S4 M fun p q r s => 1/2*(eG 0 0 p q r s*Γ p q r s) + 1/2*(yT j p r s q*Γ p q r s) - yQ j p q r s*Γ p q r s
      - yG j p r s q*Γ p q r s + yT j p s r q*Γ p q r s + δ q s*(y1 j 0 p r*Γ p q r s) - δ q s*(y1 j 1 p r*Γ p q r s) - yN j*(δ q s*(δ p r*Γ p q r s)) :=
    S4_congr fun p q r s => by unfold xr δ; /-> p q r s : ℕ  ⊢ (long) -/ split_ifs <;> ring
  have P1 (Y : F4) : S4 M (fun p q r s => Y p q r s*Γ p s q r) = S4 M fun p q r s => Y p r s q*Γ p q r s := by rw [S4_34, S4_23]
  have P2 : S4 M (fun p q r s => yT j p q r s*Γ p s r q) = S4 M fun p q r s => yT j p s r q*Γ p q r s := by rw [S4_34, S4_23, S4_34]
  have E4 : S2 M (fun p r => rm j p r*γ p r) + S2 M (fun p r => y1 j 0 p r*((4*nn j-1)*γ p r-∑ t ∈ range M, Γ p t r t))
      + S2 M (fun p r => y1 j 1 p r*(nn j*(4*nn j-∑ t ∈ range M, γ t t)*δ p r-((4*nn j-1)*γ p r-∑ t ∈ range M, Γ p t r t))) + S2 M (fun p r => y1 j 2 p r*(nn j*δ p r-γ p r))
      = S2 M fun p r => tau*(zz j p r*γ p r) + nn j*((∑ t ∈ range M, yQ j t p t r)*γ p r) + nn j*((∑ t ∈ range M, yQ j p t r t)*γ p r) - (∑ t ∈ range M, yQ j t p r t)*γ p r
        - (∑ t ∈ range M, yQ j p t t r)*γ p r - (∑ t ∈ range M, yG j p t r t)*γ p r - (nn j-1/2)*((∑ t ∈ range M, yT j p t r t)*γ p r)
        + (nn j*tr1 j 1+2*(4*nn j-1)*yN j)*(δ p r*γ p r) - y1 j 0 p r*(∑ t ∈ range M, Γ p t r t) + y1 j 1 p r*(∑ t ∈ range M, Γ p t r t)
        + nn j*(4*nn j-∑ t ∈ range M, γ t t)*(δ p r*y1 j 1 p r) + nn j*(δ p r*y1 j 2 p r) := by
    simp only [← S2_add]; sc1; sc1; simp only [rm, δ]; /-> x✝² : x✝³ ∈ range M;  x✝ : x✝¹ ∈ range M  ⊢ (long) -/ split_ifs <;> ring
  simp only [S4_add, S4_sub, S4_mul, k24, k13, k14, k23, ← sum_mul, ← mul_sum, S2_d, S2_add, S2_sub, S2_mul] at Q G T E1 E3 E4
  --> Q : 0 ≤ ((((S4 M fun p q r s => yQ j p q r s * Γ p q r s) + (↑(2 - j) ^ 2 * ∑ p ∈ range M, ∑ i ∈ range M, yQ j i p i p - ↑(2 - j) * ∑ p ∈ range M, ∑ i ∈ range M, yQ j i p p i) - ↑(2 - j) * S2 M fun p r => (∑ i ∈ range M, yQ j i p i r) * γ p r) - ↑(2 - j) * S2 M fun p r => (∑ i ∈ range M, yQ j p i r i) * γ p r) + S2 M fun p r => (∑ i ∈ range M, yQ j i p r i) * γ p r) + S2 M fun p r => (∑ i ∈ range M, yQ j p i i r) * γ p r
  --> G : 0 ≤ (S2 M fun p r => (∑ i ∈ range M, yG j p i r i) * γ p r) + S4 M fun p q r s => yG j p q r s * Γ p s q r
  --> T : 0 ≤ (((↑(2 - j) - 1 / 2) * S2 M fun p r => (∑ i ∈ range M, yT j p i r i) * γ p r) - 1 / 2 * S4 M fun p q r s => yT j p q r s * Γ p s q r) - S4 M fun p q r s => yT j p q r s * Γ p s r q
  --> E1 : ((S4 M fun p q r s => eS j p q r s * Γ p q r s) - 4 * S4 M fun p q r s => |xs j p q r s - eS j p q r s|) ≤ …
  simp only [← nn.eq_1] at Q T C Hh h N
  --> Q : 0 ≤ (((… + (nn j ^ 2 * … - nn j * …) - nn j * …) - nn j * …) + …) + …
  --> T : 0 ≤ (((nn j - 1 / 2) * …) - …) - …
  --> C : 0 ≤ S2 M fun p q => y1 j 0 p q * ((4 * nn j - 1) * γ p q - ∑ r ∈ range M, Γ p r q r)
  --> Hh : 0 ≤ S2 M fun p q => y1 j 1 p q * (nn j * (4 * nn j - ∑ r ∈ range M, γ r r) * δ p q - ((4 * nn j - 1) * γ p q - ∑ r ∈ range M, Γ p r q r))
  --> h : 0 ≤ S2 M fun p q => y1 j 2 p q * (nn j * δ p q - γ p q)
  --> N : 0 ≤ yN j * (… - 2 * (4 * nn j - 1) * ∑ p ∈ range M, γ p p + 4 * nn j * (4 * nn j - 1))
  have c1 : ∑ p ∈ range M, ∑ t ∈ range M, yQ j t p t p = ∑ p ∈ range M, ∑ t ∈ range M, yQ j p t p t := sum_comm
  have c2 : ∑ p ∈ range M, ∑ t ∈ range M, yQ j t p p t = ∑ p ∈ range M, ∑ t ∈ range M, yQ j p t t p := sum_comm
  rw [c1, c2] at Q; rw [rs_eq H hj] at E1
  --> E1 : … - 4 * ∑ p ∈ range M, ∑ q ∈ range M, ∑ r ∈ range M, ∑ s ∈ range M, rs j p q r s ≤ …
  --> Q : 0 ≤ (((… + (nn j ^ 2 * ∑ p ∈ range M, ∑ t ∈ range M, yQ j p t p t - nn j * ∑ p ∈ range M, ∑ t ∈ range M, yQ j p t t p) - …) - …) + …) + …
  simp only [low, tr1] at E4 ⊢
  --> ⊢ -nn j ^ 2 * ∑ p ∈ range M, ∑ q ∈ range M, yQ j p q p q + nn j * ∑ p ∈ range M, ∑ q ∈ range M, yQ j p q q p - 4 * nn j ^ 2 * ∑ p ∈ range M, y1 j 1 p p - 4 * nn j * (4 * nn j - 1) * yN j - nn j * ∑ p ∈ range M, y1 j 2 p p - 4 * ∑ p ∈ range M, ∑ q ∈ range M, ∑ r ∈ range M, ∑ s ∈ range M, rs j p q r s ≤ …
  linear_combination D+Q+G+T+C+Hh+h+N+R+E1+E2+E3+E4+P1 (yG j)-P1 (yT j)/2-P2
end W
end
end

-- Module Low
def Low.Facts : Prop :=
  (∀ «i» : ℕ, «i» < Numerics.«NM» → (((-(0.003 : ℝ)) ≤ (Numerics.«chk» «i» (0 : ℝ) (1 : ℝ) (-(1 : ℝ)) (7 : ℕ) (-(1 : ℝ)) (0 : ℕ) (0 : ℝ) (0 : ℕ) (0 : ℝ) (0 : ℕ))) ∧ (((1 : ℝ) ≤ (Numerics.«chk» «i» (0 : ℝ) (0 : ℝ) (1 : ℝ) (3 : ℕ) (0 : ℝ) (0 : ℕ) (0 : ℝ) (0 : ℕ) (0 : ℝ) (0 : ℕ))) ∧ ((0 : ℝ) ≤ (Numerics.«chk» «i» (0 : ℝ) (0 : ℝ) (1 : ℝ) (6 : ℕ) (0 : ℝ) (0 : ℕ) (0 : ℝ) (0 : ℕ) (0 : ℝ) (0 : ℕ)))))) ∧
  (∀ «c» : ℕ, «c» < (3 : ℕ) → (∀ «k» : ℕ, «k» < (Numerics.«rn» ((9 : ℕ) + «c»)) → ((0 : ℝ) < (Numerics.«ra» ((9 : ℕ) + «c») «k»)))) ∧
  ((Numerics.«par» (5 : ℕ)) ≤ ((Numerics.«bnd» (0 : ℕ)))) ∧
  ((Numerics.«par» (6 : ℕ)) ≤ ((((2 : ℝ) * (Numerics.«bnd» (1 : ℕ))) - Numerics.«eJ»))) ∧
  True
section
noncomputable section
namespace W
open QM Finset Real Numerics SpinOrbitals
def ww (r : Space) : ℝ := 1/‖r‖ - rad 0 ‖r‖ + 0.003
def tK (l : ℕ) (r : Space) := rad l ‖r‖
@[fun_prop] lemma t_tK (l) : Tempered (tK l) := temp_rad l (by fun_prop)
@[fun_prop] lemma w_ww : Weight ww := by change Weight fun r : Space => 1/‖r‖ - tK 0 r + 0.003; fun_prop
lemma two_body (H : Sdp.Facts) (L : Low.Facts) {u : Config 2 → ℝ} (hu : Test u) :
    ∑ a ∈ PS, ∑ b ∈ PS, eG 0 0 a.1 a.2 b.1 b.2*((∫ y, orb a.1 (y 0)*orb a.2 (y 1)*u y)*∫ y, orb b.1 (y 0)*orb b.2 (y 1)*u y) ≤ ∫ y, ww (y 0-y 1)*u y^2 := by
  obtain ⟨c, h⟩ := baz H fun p q => ∫ y, orb p (y 0)*orb q (y 1)*u y
  --> c : ℕ × ℕ → ℝ
  --> h : (S4 M fun p q r s => eG 0 0 p q r s * ((∫ (y : Config 2), orb p (y 0) * orb q (y 1) * u y) * ∫ (y : Config 2), orb r (y 0) * orb s (y 1) * u y)) ≤ (2 * ∑ x ∈ PS, c x * ∫ (y : Config 2), orb x.1 (y 0) * orb x.2 (y 1) * u y) - ∑ x ∈ PS, c x * ∑ z ∈ PS, c z * eri0 x.1 z.1 x.2 z.2
  rw [S4P] at h; refine h.trans ?_
  --> h : ∑ x ∈ PS, ∑ z ∈ PS, eG 0 0 x.1 x.2 z.1 z.2 * ((∫ (y : Config 2), orb x.1 (y 0) * orb x.2 (y 1) * u y) * ∫ (y : Config 2), orb z.1 (y 0) * orb z.2 (y 1) * u y) ≤ …
  --> ⊢ (2 * ∑ x ∈ PS, c x * ∫ (y : Config 2), orb x.1 (y 0) * orb x.2 (y 1) * u y) - ∑ x ∈ PS, c x * ∑ z ∈ PS, c z * eri0 x.1 z.1 x.2 z.2 ≤ …
  obtain ⟨g, hg⟩ : ∃ g : ℕ×ℕ → Config 2 → ℝ, ∀ a y, orb a.1 (y 0)*orb a.2 (y 1) = g a y := ⟨_, fun _ _ => rfl⟩
  have tg (a) : Trial (g a) := by
    rw [← funext (hg a)]; have x := trial_orb a.1; have y := trial_orb a.2
    --> x : Trial (orb a.1);  y : Trial (orb a.2)  ⊢ Trial fun x => orb a.1 (x 0) * orb a.2 (x 1)
    generalize orb a.1 = f at x; generalize orb a.2 = k at y; /-> f : Space → ℝ;  x : Trial f;  k : Space → ℝ;  y : Trial k  ⊢ Trial fun x => f (x 0) * k (x 1) -/ fun_prop
  have e : ∀ a ∈ PS, ∀ b ∈ PS, eri0 a.1 b.1 a.2 b.2 = ∫ y, tK 6 (y 0-y 1)*(g a y*g b y) := fun a ha b hb => by
    --> a : ℕ × ℕ;  ha : a ∈ PS;  b : ℕ × ℕ;  hb : b ∈ PS
    --> ⊢ eri0 a.1 b.1 a.2 b.2 = ∫ (y : Config 2), tK 6 (y 0 - y 1) * (g a y * g b y)
    simp [PS] at ha hb
    --> ha : a.1 < M ∧ a.2 < M;  hb : b.1 < M ∧ b.2 < M
    rw [eri0_eq H ha.1 hb.1 ha.2 hb.2, Jv, integral_integral (int2 0 (f := fun x => orb a.1 x*orb b.1 x) (g := fun x => orb a.2 x*orb b.2 x) (by fun_prop) (by fun_prop))]
    --> ⊢ ∫ (z : Space × Space), orb a.1 z.1 * orb b.1 z.1 * (orb a.2 z.2 * orb b.2 z.2) * Kr 0 (z.1 - z.2) ∂volume.prod volume = …
    refine ((volume_preserving_finTwoArrow Space).integral_comp' _).symm.trans ?_
    --> ⊢ ∫ (x : Fin 2 → Space), orb a.1 (MeasurableEquiv.finTwoArrow x).1 * orb b.1 (MeasurableEquiv.finTwoArrow x).1 * (orb a.2 (MeasurableEquiv.finTwoArrow x).2 * orb b.2 (MeasurableEquiv.finTwoArrow x).2) * Kr 0 ((MeasurableEquiv.finTwoArrow x).1 - (MeasurableEquiv.finTwoArrow x).2) = …
    congr 1; ext y; simp [← hg, Kr, tK]; /-> y : Fin 2 → Space  ⊢ orb a.1 (y 0) * orb b.1 (y 0) * (orb a.2 (y 1) * orb b.2 (y 1)) * rad 6 ‖y 0 - y 1‖ = rad 6 ‖y 0 - y 1‖ * (orb a.1 (y 0) * orb a.2 (y 1) * (orb b.1 (y 0) * orb b.2 (y 1))) -/ ring
  simp +contextual only [e, hg]
  --> ⊢ (2 * ∑ x ∈ PS, c x * ∫ (y : Config 2), g x y * u y) - ∑ x ∈ PS, c x * ∑ x_1 ∈ PS, c x_1 * ∫ (y : Config 2), tK 6 (y 0 - y 1) * (g x y * g x_1 y) ≤ …
  have : ∫ y, (2*∑ a ∈ PS, c a*(g a y*u y) - ∑ a ∈ PS, c a*∑ b ∈ PS, c b*(tK 6 (y 0-y 1)*(g a y*g b y))) ≤ ∫ y, ww (y 0-y 1)*u y^2 := by
    refine integral_mono_ae (by fun_prop) (by fun_prop) (ae_distinct.mono fun y hy => ?_)
    --> y : Config 2;  hy : ∀ (i j : Fin 2), i ≠ j → y i ≠ y j
    --> ⊢ (fun y => …) y ≤ (fun y => ww (y 0 - y 1) * u y ^ 2) y
    have r : 0 < ‖y 0-y 1‖ := norm_pos_iff.2 (sub_ne_zero.2 (hy 0 1 (by simp)))
    have a := chk_le (fun i h => (L.1 i h).1) (by simp) r
    --> a : -3e-3 ≤ 0 / ‖y 0 - y 1‖ ^ 2 + 1 / ‖y 0 - y 1‖ + -1 * rad 7 ‖y 0 - y 1‖ + -1 * rad 0 ‖y 0 - y 1‖ + 0 * rad 0 ‖y 0 - y 1‖ + 0 * rad 0 ‖y 0 - y 1‖
    have b := chk_le (fun i h => (L.1 i h).2.1) (by simp) r
    --> b : 1 ≤ 0 / ‖y 0 - y 1‖ ^ 2 + 0 / ‖y 0 - y 1‖ + 1 * rad 3 ‖y 0 - y 1‖ + 0 * rad 0 ‖y 0 - y 1‖ + 0 * rad 0 ‖y 0 - y 1‖ + 0 * rad 0 ‖y 0 - y 1‖
    have d := chk_le (fun i h => (L.1 i h).2.2) (by simp) r
    --> d : 0 ≤ 0 / ‖y 0 - y 1‖ ^ 2 + 0 / ‖y 0 - y 1‖ + 1 * rad 6 ‖y 0 - y 1‖ + 0 * rad 0 ‖y 0 - y 1‖ + 0 * rad 0 ‖y 0 - y 1‖ + 0 * rad 0 ‖y 0 - y 1‖
    simp only [rad3, zero_div, zero_mul, zero_add, add_zero, one_mul] at a b d
    --> a : -3e-3 ≤ 1 / ‖y 0 - y 1‖ + -1 * rad 7 ‖y 0 - y 1‖ + -1 * rad 0 ‖y 0 - y 1‖
    --> b : 1 ≤ rad 6 ‖y 0 - y 1‖ * rad 7 ‖y 0 - y 1‖;  d : 0 ≤ rad 6 ‖y 0 - y 1‖
    have s : ∑ a ∈ PS, c a*∑ b ∈ PS, c b*(tK 6 (y 0-y 1)*(g a y*g b y)) = tK 6 (y 0-y 1)*(∑ a ∈ PS, c a*g a y)^2 := by
      rw [sq, sum_mul_sum]; simp only [mul_sum]; sc1; sc1; /-> x✝³ : ℕ × ℕ;  x✝² : x✝³ ∈ PS;  x✝¹ : ℕ × ℕ;  x✝ : x✝¹ ∈ PS  ⊢ c x✝³ * (c x✝¹ * (tK 6 (y 0 - y 1) * (g x✝³ y * g x✝¹ y))) = tK 6 (y 0 - y 1) * (c x✝³ * g x✝³ y * (c x✝¹ * g x✝¹ y)) -/ ring
    dsimp only; rw [s]; simp only [← mul_assoc, ← sum_mul, tK, ww]
    --> ⊢ (2 * ∑ i ∈ PS, c i * g i y) * u y - rad 6 ‖y 0 - y 1‖ * (∑ a ∈ PS, c a * g a y) ^ 2 ≤ (1 / ‖y 0 - y 1‖ - rad 0 ‖y 0 - y 1‖ + 3e-3) * u y ^ 2
    generalize ∑ a ∈ PS, c a*g a y = z; generalize ‖y 0-y 1‖ = t at *
    --> z t : ℝ;  r : 0 < t;  a : -3e-3 ≤ 1 / t + -1 * rad 7 t + -1 * rad 0 t;  b : 1 ≤ rad 6 t * rad 7 t
    --> d : 0 ≤ rad 6 t  ⊢ 2 * z * u y - rad 6 t * z ^ 2 ≤ (1 / t - rad 0 t + 3e-3) * u y ^ 2
    have p : 0 < rad 6 t := d.lt_of_ne fun h => by rw [← h] at b; /-> b : 1 ≤ 0 * rad 7 t;  h : 0 = rad 6 t  ⊢ False -/ linarith
    have : 2*z*u y - rad 6 t*z^2 ≤ rad 7 t*u y^2 := le_of_mul_le_mul_left (by linear_combination u y^2*b + sq_nonneg (rad 6 t*z-u y)) p
    linear_combination this + u y^2*a
  refine le_of_eq_of_le ?_ this; /-> ⊢ … = ∫ (y : Config 2), 2 * ∑ a ∈ PS, c a * (g a y * u y) - ∑ a ∈ PS, c a * ∑ b ∈ PS, c b * (tK 6 (y 0 - y 1) * (g a y * g b y)) -/ isplit
lemma ons {N} (x : Config N) (t : ℝ) : t*∑ i, VK (x i) - N*k0/2 - t^2*eK/2 ≤ ∑ i, ∑ j ∈ Iio i, rad 0 ‖x i-x j‖ := by
  have h (k) := mul_le_mul_of_nonneg_left ((posKernel_cloud_overlap (X := Space×ℕ) Prod.fst (s := fun p => kS k p.2) fun _ => kS_pos _ _).onsager
    (fun i => (x i, 2)) (range 2) (fun a => t*kq a) fun a => (ax (cz a), a)) (abs_nonneg (kw k))
  have e (s r : ℝ) : -(1/s)*r = -r/s := by ring
  simp only [ax_sub, ax_n, sum_sub_distrib, ← ker.eq_1, sub_self, norm_zero, zero_pow two_ne_zero, sum_const, card_univ, Fintype.card_fin, nsmul_eq_mul] at h
  --> h : ∀ (k : ℕ), |kw k| * (∑ x_1, ∑ x_2 ∈ range 2, t * kq x_2 * ker (kS k 2 + kS k x_2) (‖x x_1 - ax (cz x_2)‖ ^ 2) - ↑N * (ker (kS k 2 + kS k 2) 0 / 2) - (∑ x ∈ range 2, ∑ x_1 ∈ range 2, t * kq x * ker (kS k x + kS k x_1) ((cz x - cz x_1) ^ 2) * (t * kq x_1)) / 2) ≤ |kw k| * ∑ x_1, ∑ x_2 < x_1, ker (kS k 2 + kS k 2) (‖x x_1 - x x_2‖ ^ 2)
  have a (r) : rad 0 r = |kw 0| * ker (kS 0 2+kS 0 2) (r^2) + |kw 1| * ker (kS 1 2+kS 1 2) (r^2) := by
    simp only [rad, rn, rc, ra, Nat.reduceLT, if_true, sum_range_succ, sum_range_zero, e, ker]; /-> ⊢ 0 + |kw 0| / √(kS 0 2 + kS 0 2) ^ 3 * rexp (-r ^ 2 / (kS 0 2 + kS 0 2)) + |kw 1| / √(kS 1 2 + kS 1 2) ^ 3 * rexp (-r ^ 2 / (kS 1 2 + kS 1 2)) = |kw 0| * (rexp (-r ^ 2 / (kS 0 2 + kS 0 2)) / √(kS 0 2 + kS 0 2) ^ 3) + |kw 1| * (rexp (-r ^ 2 / (kS 1 2 + kS 1 2)) / √(kS 1 2 + kS 1 2) ^ 3) -/ ring
  have b (y) : t*VK y = |kw 0| * (∑ a ∈ range 2, t*kq a*ker (kS 0 2+kS 0 a) (‖y-ax (cz a)‖^2)) + |kw 1| * ∑ a ∈ range 2, t*kq a*ker (kS 1 2+kS 1 a) (‖y-ax (cz a)‖^2) := by
    simp only [VK, rd, rad, rn, rc, ra, Nat.reduceLT, Nat.reduceEqDiff, Nat.reduceSub, if_true, if_false, sum_range_succ, sum_range_zero, e, ker]; ring
  rw [mul_sum]; simp only [a, b, sum_add_distrib, ← mul_sum, eK, k0]
  simp only [sum_range_succ, sum_range_zero] at h ⊢
  linear_combination h 0 + h 1
lemma core (O : One.Facts) (H : Sdp.Facts) (L : Low.Facts) {j N : ℕ} (hj : j<2) (hN : N = 4*(2-j)) {ψ : Config N → ℝ} (T : Test ψ) (P : Pauli 4 ψ) (n1 : ∫ x, ψ x^2 = 1) :
    bnd j ≤ (SS N fun y => Vn y + j*VJ y).energy ψ := by
  have up : 4≤N := by omega
  obtain ⟨m, m1, m2⟩ := exists_spinOrbitals (n := 2*M) (·%2) (f := fun p => orb (p/2)) up P T.rapid n1 (fun _ _ => (trial_orb _).rapid) (by
    --> ⊢ psd (2 * M) fun p q => δ p q - δ (p % 2) (q % 2) * ∫ (y : Space), orb (p / 2) y * orb (q / 2) y
    refine psd_congr (psd_of_blocks (m := 2) (size := fun _ => M) (fun _ _ => H.2.2.2.2.2.2.2.2.2.1) (·%2) (·/2) fun i hi => by omega) fun p _ q _ => ?_
    --> p : ℕ;  x✝¹ : p < 2 * M;  q : ℕ;  x✝ : q < 2 * M
    --> ⊢ (if p % 2 = q % 2 then ↑(if p / 2 = q / 2 then 1 else 0) - oS (182 + p / 2) (182 + q / 2) else 0) = …
    simp only [δ, oS, fm0, orb]; /-> ⊢ (if p % 2 = q % 2 then ↑(if p / 2 = q / 2 then 1 else 0) - ∫ (x : Space), ff (182 + p / 2) x * ff (182 + q / 2) x else 0) = (if p = q then 1 else 0) - (if p % 2 = q % 2 then 1 else 0) * ∫ (x : Space), ff (182 + p / 2) x * ff (182 + q / 2) x -/ split_ifs <;> first | omega | simp)
  --> m : SpinOrbitals (fun x => x % 2) (spinCount N 4)
  --> m1 : ∀ p < 2 * M, ∀ q < 2 * M, p % 2 = q % 2 → m.γ p q = spinRdm₁ 4 ψ (p % 2) (orb (p / 2)) (orb (q / 2))
  --> m2 : ∀ p < 2 * M, ∀ q < 2 * M, ∀ r < 2 * M, ∀ s < 2 * M, p % 2 = r % 2 → q % 2 = s % 2 → m.Γ p q r s = spinRdm₂ 4 ψ (p % 2) (q % 2) (orb (p / 2)) (orb (q / 2)) (orb (r / 2)) (orb (s / 2))
  have cnt : ∀ s<2-j, spinCount N 4 s = 4 := fun s hs => by unfold spinCount; /-> s : ℕ;  hs : s < 2 - j  ⊢ (if s = 0 then 4 else if s = 1 then N - 4 else 0) = 4 -/ split_ifs <;> omega
  have S := sdp H hj m cnt
  --> S : low j ≤ (tau * S2 M fun p q => zz j p q * g1 m (2 - j) p q) + (S4 M fun p q r s => eG 0 0 p q r s * g2 m (2 - j) p q r s) / 2
  have ar {p s : ℕ} (hp : p<M) (hs : s<2-j) : 2*p+s<2*M ∧ (2*p+s)%2=s ∧ (2*p+s)/2=p := by omega
  have fib (F : Fin N → ℝ) : ∑ s ∈ range (2-j), ∑ i with spin 4 i=s, F i = ∑ i, F i :=
    sum_fiberwise_of_maps_to (fun i _ => by have := i.2; rw [mem_range, spin]; split_ifs <;> omega) _
  have A : 4*nn j*lev j + tau*S2 M (fun p q => zz j p q*g1 m (2-j) p q) ≤ ∑ i, ((∫ x, gradSqOf i ψ x)/2 + ∫ x, VV j (x i)*ψ x^2) := by
    rw [← fib]
    --> ⊢ … ≤ ∑ s ∈ range (2 - j), ∑ i with spin 4 i = s, …
    refine le_of_eq_of_le (b := ∑ s ∈ range (2-j), (4*lev j + tau*S2 M fun p q => zz j p q*m.γ (2*p+s) (2*q+s))) ?_ (sum_le_sum fun s hs => ?_)
    --> ⊢ … = ∑ s ∈ range (2 - j), (4 * lev j + tau * S2 M fun p q => zz j p q * m.γ (2 * p + s) (2 * q + s))
    · rw [sum_add_distrib]; congr 1
      --> ⊢ 4 * nn j * lev j = ∑ x ∈ range (2 - j), 4 * lev j
      · simp [nn]; /-> ⊢ 4 * ↑(2 - j) * lev j = ↑(2 - j) * (4 * lev j) -/ ring
      --> ⊢ (tau * …) = ∑ x ∈ range (2 - j), tau * S2 M fun p q => zz j p q * m.γ (2 * p + x) (2 * q + x)
      simp only [S2, g1, mul_sum, sum_comm (s := range M) (t := range (2-j))]
    --> s : ℕ;  hs : s ∈ range (2 - j)
    --> ⊢ (4 * lev j + tau * S2 M fun p q => zz j p q * m.γ (2 * p + s) (2 * q + s)) ≤ …
    rw [mem_range] at hs
    --> hs : s < 2 - j
    refine le_of_eq_of_le ?_ (lift_spin (e := lev j) (t := range M) (M := fun a b => -(tau*zz j a b)) (f := orb) s up T (w_VV j) (fun _ _ => (trial_orb _).rapid) fun u hu => ?_)
    --> ⊢ … = (↑(spinCount N 4 s) * lev j * ∫ (x : Config N), ψ x ^ 2) - ∑ a ∈ range M, ∑ b ∈ range M, -(tau * zz j a b) * spinRdm₁ 4 ψ s (orb a) (orb b)
    · simp only [cnt s hs, n1, neg_mul, sum_neg_distrib, sub_neg_eq_add, S2, mul_sum, mul_one, Nat.cast_ofNat]; congr 1
      --> ⊢ ∑ x ∈ range M, ∑ i ∈ range M, tau * (zz j x i * m.γ (2 * x + s) (2 * i + s)) = ∑ x ∈ range M, ∑ x_1 ∈ range M, tau * zz j x x_1 * spinRdm₁ 4 ψ s (orb x) (orb x_1)
      refine sum_congr rfl fun p hp => sum_congr rfl fun q hq => ?_
      --> p : ℕ;  hp : p ∈ range M;  q : ℕ;  hq : q ∈ range M
      --> ⊢ tau * (zz j p q * m.γ (2 * p + s) (2 * q + s)) = tau * zz j p q * spinRdm₁ 4 ψ s (orb p) (orb q)
      have a := ar (mem_range.1 hp) hs; have b := ar (mem_range.1 hq) hs
      --> a : 2 * p + s < 2 * M ∧ (2 * p + s) % 2 = s ∧ (2 * p + s) / 2 = p
      --> b : 2 * q + s < 2 * M ∧ (2 * q + s) % 2 = s ∧ (2 * q + s) / 2 = q
      rw [m1 _ a.1 _ b.1 (by omega)]; /-> ⊢ tau * (zz j p q * spinRdm₁ 4 ψ ((2 * p + s) % 2) (orb ((2 * p + s) / 2)) (orb ((2 * q + s) / 2))) = … -/ simp only [a, b, mul_assoc]
    --> u : Space → ℝ;  hu : Test u
    --> ⊢ lev j * ∫ (y : Space), u y ^ 2 ≤ form₁ (VV j) u u + ∑ a ∈ range M, ∑ b ∈ range M, -(tau * zz j a b) * ((∫ (y : Space), orb a y * u y) * ∫ (y : Space), orb b y * u y)
    · simp only [neg_mul, sum_neg_distrib, le_add_neg_iff_add_le]
      --> ⊢ (lev j * ∫ (y : Space), u y ^ 2) + ∑ x ∈ range M, ∑ x_1 ∈ range M, tau * zz j x x_1 * ((∫ (y : Space), orb x y * u y) * ∫ (y : Space), orb x_1 y * u y) ≤ form₁ (VV j) u u
      refine le_of_eq_of_le ?_ (one_body O hj hu); congr 1; simp only [quad, mul_sum, ip, orb]; sc1; sc1; /-> x✝² : x✝³ ∈ range M;  x✝ : x✝¹ ∈ range M  ⊢ tau * zz j x✝³ x✝¹ * ((∫ (y : Space), ff (182 + x✝³) y * u y) * ∫ (y : Space), ff (182 + x✝¹) y * u y) = tau * ((∫ (x : Space), ff (182 + x✝³) x * u x) * zz j x✝³ x✝¹ * ∫ (x : Space), ff (182 + x✝¹) x * u x) -/ ring
  have B : S4 M (fun p q r s => eG 0 0 p q r s*g2 m (2-j) p q r s) ≤ ∑ i, ∑ k ∈ Iio i, ((∫ x, ww (x i-x k)*ψ x^2) + ∫ x, ww (x k-x i)*ψ x^2) := by
    rw [sum_pairs_by_spin 4 fun i k => ∫ x, ww (x i-x k)*ψ x^2]
    --> ⊢ … ≤ ∑ s ∈ range 2, ∑ t ∈ range 2, ∑ i with spin 4 i = s, ∑ j with spin 4 j = t ∧ j ≠ i, ∫ (x : Config N), ww (x i - x j) * ψ x ^ 2
    have sub : range (2-j) ⊆ range 2 := range_mono (by omega)
    have no {s} (h : s ∉ range (2-j)) (i : Fin N) : spin 4 i ≠ s := by have := i.2; rw [mem_range] at h; rw [spin]; /-> h : ¬s < 2 - j;  this : ↑i < N  ⊢ (if ↑i < 4 then 0 else 1) ≠ s -/ split_ifs <;> omega
    rw [← sum_subset sub fun s _ h => by simp [no h], S4P]
    --> ⊢ ∑ x ∈ PS, ∑ z ∈ PS, eG 0 0 x.1 x.2 z.1 z.2 * g2 m (2 - j) x.1 x.2 z.1 z.2 ≤ ∑ x ∈ range (2 - j), ∑ t ∈ range 2, ∑ i with spin 4 i = x, …
    simp only [g2, mul_sum, sum_comm (s := PS) (t := range _)]
    --> ⊢ ∑ x ∈ range (2 - j), ∑ y ∈ range (2 - j), ∑ x_1 ∈ PS, ∑ x_2 ∈ PS, eG 0 0 x_1.1 x_1.2 x_2.1 x_2.2 * m.Γ (2 * x_1.1 + x) (2 * x_1.2 + y) (2 * x_2.1 + x) (2 * x_2.2 + y) ≤ …
    refine sum_le_sum fun s hs => ?_
    --> s : ℕ;  hs : s ∈ range (2 - j)
    --> ⊢ ∑ y ∈ range (2 - j), ∑ x ∈ PS, ∑ x_1 ∈ PS, eG 0 0 x.1 x.2 x_1.1 x_1.2 * m.Γ (2 * x.1 + s) (2 * x.2 + y) (2 * x_1.1 + s) (2 * x_1.2 + y) ≤ ∑ t ∈ range 2, ∑ i with spin 4 i = s, …
    rw [← sum_subset sub fun s _ h => by simp [no h]]
    --> ⊢ … ≤ ∑ x ∈ range (2 - j), ∑ i with spin 4 i = s, ∑ j with spin 4 j = x ∧ j ≠ i, …
    refine sum_le_sum fun t ht => le_of_eq_of_le ?_ (lift_pairs (I := PS) (M := fun a b => eG 0 0 a.1 a.2 b.1 b.2) (f := fun a => orb a.1) (g := fun a => orb a.2) (w := fun y => ww (y 0-y 1)) s t P T (by fun_prop)
      (fun _ _ => ⟨(trial_orb _).rapid, (trial_orb _).rapid⟩) fun u hu _ => two_body H L hu)
    --> t : ℕ;  ht : t ∈ range (2 - j)
    --> ⊢ ∑ x ∈ PS, ∑ x_1 ∈ PS, eG 0 0 x.1 x.2 x_1.1 x_1.2 * m.Γ (2 * x.1 + s) (2 * x.2 + t) (2 * x_1.1 + s) (2 * x_1.2 + t) = ∑ a ∈ PS, ∑ b ∈ PS, eG 0 0 a.1 a.2 b.1 b.2 * spinRdm₂ 4 ψ s t (orb a.1) (orb a.2) (orb b.1) (orb b.2)
    refine sum_congr rfl fun x hx => sum_congr rfl fun z hz => ?_
    --> x : ℕ × ℕ;  hx : x ∈ PS;  z : ℕ × ℕ;  hz : z ∈ PS
    --> ⊢ eG 0 0 x.1 x.2 z.1 z.2 * m.Γ (2 * x.1 + s) (2 * x.2 + t) (2 * z.1 + s) (2 * z.2 + t) = eG 0 0 x.1 x.2 z.1 z.2 * spinRdm₂ 4 ψ s t (orb x.1) (orb x.2) (orb z.1) (orb z.2)
    simp only [PS, mem_product, mem_range] at hx hz hs ht
    --> hx : x.1 < M ∧ x.2 < M;  hz : z.1 < M ∧ z.2 < M;  hs : s < 2 - j;  ht : t < 2 - j
    have a := ar hx.1 hs; have b := ar hx.2 ht; have c := ar hz.1 hs; have d := ar hz.2 ht
    --> a : 2 * x.1 + s < 2 * M ∧ (2 * x.1 + s) % 2 = s ∧ (2 * x.1 + s) / 2 = x.1
    --> b : 2 * x.2 + t < 2 * M ∧ (2 * x.2 + t) % 2 = t ∧ (2 * x.2 + t) / 2 = x.2
    --> c : 2 * z.1 + s < 2 * M ∧ (2 * z.1 + s) % 2 = s ∧ (2 * z.1 + s) / 2 = z.1
    --> d : 2 * z.2 + t < 2 * M ∧ (2 * z.2 + t) % 2 = t ∧ (2 * z.2 + t) / 2 = z.2
    rw [m2 _ a.1 _ b.1 _ c.1 _ d.1 (by omega) (by omega)]; /-> ⊢ eG 0 0 x.1 x.2 z.1 z.2 * spinRdm₂ 4 ψ ((2 * x.1 + s) % 2) ((2 * x.2 + t) % 2) (orb ((2 * x.1 + s) / 2)) (orb ((2 * x.2 + t) / 2)) (orb ((2 * z.1 + s) / 2)) (orb ((2 * z.2 + t) / 2)) = … -/ simp only [a, b, c, d]
  have w : Weight (SS N fun y => Vn y + j*VJ y).potential := w_SS N (by fun_prop)
  have C : ∫ x, (∑ i, VV j (x i)*ψ x^2 + (∑ i, ∑ k ∈ Iio i, (ww (x i-x k)*ψ x^2 + ww (x k-x i)*ψ x^2))/2 - (2*nn j*k0+eK/(2*(j+1:ℝ)^2)+0.003*(2*nn j*(4*nn j-1)))*ψ x^2) ≤
      ∫ x, (SS N fun y => Vn y + j*VJ y).potential x*ψ x^2 := by
    refine integral_mono (by fun_prop) (by generalize Particles.potential _ = V at w; fun_prop) fun x => ?_
    --> x : Config N
    --> ⊢ ∑ i, VV j (x i) * ψ x ^ 2 + (∑ i, ∑ k < i, (ww (x i - x k) * ψ x ^ 2 + ww (x k - x i) * ψ x ^ 2)) / 2 - (2 * nn j * k0 + eK / (2 * (↑j + 1) ^ 2) + 3e-3 * (2 * nn j * (4 * nn j - 1))) * ψ x ^ 2 ≤ (SS N fun y => Vn y + ↑j * VJ y).potential x * ψ x ^ 2
    have o := ons x (1/(j+1))
    --> o : 1 / (↑j + 1) * ∑ i, VK (x i) - ↑N * k0 / 2 - (1 / (↑j + 1)) ^ 2 * eK / 2 ≤ ∑ i, ∑ j < i, rad 0 ‖x i - x j‖
    have sy : ∑ i, ∑ k ∈ Iio i, ww (x k-x i) = ∑ i, ∑ k ∈ Iio i, ww (x i-x k) := by sc1; sc1; /-> x✝³ : Fin N;  x✝² : x✝³ ∈ univ;  x✝¹ : Fin N;  x✝ : x✝¹ ∈ Iio x✝³  ⊢ ww (x x✝¹ - x x✝³) = ww (x x✝³ - x x✝¹) -/ rw [ww, ww, norm_sub_rev]
    have c : ∑ i : Fin N, ∑ k ∈ Iio i, (0.003:ℝ) = 0.003*(2*nn j*(4*nn j-1)) := by
      simp only [sum_const, Fin.card_Iio, nsmul_eq_mul]; rw [Fin.sum_univ_eq_sum_range (fun i => (i:ℝ)*0.003), hN, nn]
      --> ⊢ ∑ i ∈ range (4 * (2 - j)), ↑i * 3e-3 = 3e-3 * (2 * ↑(2 - j) * (4 * ↑(2 - j) - 1))
      interval_cases j <;> norm_num [sum_range_succ]
    rw [show (N:ℝ) = 4*nn j by simp [hN, nn], show (1/(j+1:ℝ))^2*eK/2 = eK/(2*(j+1:ℝ)^2) by field_simp] at o
    --> o : 1 / (↑j + 1) * ∑ i, VK (x i) - 4 * nn j * k0 / 2 - eK / (2 * (↑j + 1) ^ 2) ≤ ∑ i, ∑ j < i, rad 0 ‖x i - x j‖
    simp only [sum_add_distrib, ← sum_mul, sy]
    --> ⊢ (∑ i, VV j (x i)) * ψ x ^ 2 + ((∑ i, ∑ i_1 < i, ww (x i - x i_1)) * ψ x ^ 2 + (∑ i, ∑ k < i, ww (x i - x k)) * ψ x ^ 2) / 2 - … ≤ …
    simp only [SS, VV, ww, sum_add_distrib, sum_sub_distrib, c, ← mul_sum]
    linear_combination ψ x^2*o
  revert C; isplit; intro C
  --> C : (∑ i, ∫ (a : Config N), VV j (a i) * ψ a ^ 2) + (∑ x, ∑ x_1 < x, ((∫ (a : Config N), ww (a x - a x_1) * ψ a ^ 2) + ∫ (a : Config N), ww (a x_1 - a x) * ψ a ^ 2)) / 2 - … * ∫ (a : Config N), ψ a ^ 2 ≤ …
  rw [energy_eq w T.trial, bnd]; rw [sum_add_distrib] at A; rw [n1] at C
  --> A : … ≤ ∑ x, (∫ (x_1 : Config N), gradSqOf x ψ x_1) / 2 + ∑ x, ∫ (x_1 : Config N), VV j (x_1 x) * ψ x_1 ^ 2
  --> C : (∑ i, ∫ (a : Config N), VV j (a i) * ψ a ^ 2) + (∑ x, ∑ x_1 < x, ((∫ (a : Config N), ww (a x - a x_1) * ψ a ^ 2) + ∫ (a : Config N), ww (a x_1 - a x) * ψ a ^ 2)) / 2 - (2 * nn j * k0 + eK / (2 * (↑j + 1) ^ 2) + 3e-3 * (2 * nn j * (4 * nn j - 1))) * 1 ≤ ∫ (x : Fin N → Space), (SS N fun y => Vn y + ↑j * VJ y).potential x * ψ x ^ 2
  --> ⊢ low j + 4 * nn j * lev j - 2 * nn j * k0 - eK / (2 * (↑j + 1) ^ 2) - 3e-3 * (2 * nn j * (4 * nn j - 1)) ≤ ∑ i, (∫ (x : Config N), gradSqOf i ψ x) / (2 * (SS N fun y => Vn y + ↑j * VJ y).mass i) + ∫ (x : Fin N → Space), (SS N fun y => Vn y + ↑j * VJ y).potential x * ψ x ^ 2
  simp only [show ∀ v i, (SS N v).mass i = 1 from fun _ _ => rfl, mul_one]
  --> ⊢ … ≤ ∑ x, (∫ (x_1 : Config N), gradSqOf x ψ x_1) / 2 + …
  linarith
lemma core' (O : One.Facts) (H : Sdp.Facts) (L : Low.Facts) {j N : ℕ} (hj : j<2) (hN : N = 4*(2-j)) : AtLeast (SS N fun y => Vn y + j*VJ y) (bnd j) := by
  have w : Weight (SS N fun y => Vn y + j*VJ y).potential := w_SS N (by fun_prop)
  intro ψ T P
  --> ψ : (Fin N → Space) → ℝ;  T : Test ψ;  P : (SS N fun y => Vn y + ↑j * VJ y).Allowed ψ
  --> ⊢ bnd j * ∫ (x : Fin N → Space), ψ x ^ 2 ≤ (SS N fun y => Vn y + ↑j * VJ y).energy ψ
  rcases (show 0 ≤ ∫ x, ψ x^2 by positivity).eq_or_lt with h | h
  --> h : 0 = ∫ (x : Fin N → Space), ψ x ^ 2
  · have z := (integral_eq_zero_iff_of_nonneg (fun x => sq_nonneg (ψ x)) (by fun_prop)).1 h.symm
    --> z : (fun x => ψ x ^ 2) =ᵐ[volume] 0
    have z := (Continuous.ae_eq_iff_eq volume (T.1.continuous.pow 2) continuous_zero).1 z
    --> z : ψ ^ 2 = 0
    have : ψ = fun _ => 0 := funext fun x => by simpa using congrFun z x
    --> this : ψ = fun x => 0
    simp [this, Particles.energy, kinetic]
  --> h : 0 < ∫ (x : Fin N → Space), ψ x ^ 2
  have s := sq_sqrt (inv_pos.2 h).le
  --> s : √(∫ (x : Fin N → Space), ψ x ^ 2)⁻¹ ^ 2 = (∫ (x : Fin N → Space), ψ x ^ 2)⁻¹
  have := core O H L hj hN (ψ := fun x => √(∫ x, ψ x^2)⁻¹*ψ x) (by fun_prop) (fun i k a b x => by simp only [P i k a b x]; /-> i k : Fin N;  a : i ≠ k;  b : ↑i < 4 ↔ ↑k < 4;  x : Fin N → Space  ⊢ √(∫ (x : Fin N → Space), ψ x ^ 2)⁻¹ * -ψ x = -(√(∫ (x : Fin N → Space), ψ x ^ 2)⁻¹ * ψ x) -/ ring)
    (by simp only [mul_pow, s, integral_const_mul]; /-> ⊢ (∫ (x : Fin N → Space), ψ x ^ 2)⁻¹ * ∫ (a : Config N), ψ a ^ 2 = 1 -/ field_simp)
  --> this : bnd j ≤ (SS N fun y => Vn y + ↑j * VJ y).energy fun x => √(∫ (x : Fin N → Space), ψ x ^ 2)⁻¹ * ψ x
  rwa [← form_self, form_const_mul, form_comm, form_const_mul, form_self, ← mul_assoc, ← sq, s, le_inv_mul_iff₀' h] at this

def sg (a C : ℝ) (x : Space) := -(4*π)⁻¹*(HG a C 2 0 0 x+HG a C 0 2 0 x+HG a C 0 0 2 x)
lemma trial_sg {a} (h : 0<a) (C) : Trial (sg a C) := by have := trial_HG h C; unfold sg; /-> this : ∀ (t u v : ℕ), Trial (HG a C t u v)  ⊢ Trial fun x => -(4 * π)⁻¹ * (HG a C 2 0 0 x + HG a C 0 2 0 x + HG a C 0 0 2 x) -/ fun_prop
lemma int_sg {a V} (h : 0<a) (C) (w : Weight V) : ∫ x, V x*sg a C x = -(4*π)⁻¹*((∫ x, V x*HG a C 2 0 0 x)+(∫ x, V x*HG a C 0 2 0 x)+∫ x, V x*HG a C 0 0 2 x) := by
  have := trial_HG h C; simp only [sg, mul_left_comm (V _), mul_add (V _)]; /-> this : ∀ (t u v : ℕ), Trial (HG a C t u v)  ⊢ ∫ (x : Space), -(4 * π)⁻¹ * (V x * HG a C 2 0 0 x + V x * HG a C 0 2 0 x + V x * HG a C 0 0 2 x) = … -/ isplit
lemma poisson {a} (h : 0<a) (C) (x : Space) : ∫ y, 1/‖y-x‖*sg a C y = ga a C x := by
  rw [int_sg h _ (by fun_prop)]; simp only [HG, hermiteGauss_coulomb h, hermiteCoulomb_succ_x, hermiteCoulomb_succ_y, hermiteCoulomb_succ_z, Nat.reduceSub, hermiteCoulomb_zero]
  rw [ga, norm_sub_rev, nsq, neg_mul a, ← sub_eq_iff_eq_add'.2 (boys_succ 1 _)]
  have := pi_pos
  --> this : 0 < π  ⊢ (long)
  generalize ax C-x = X; norm_num; field_simp; /-> X : Space  ⊢ (long) -/ ring
lemma tangent (L : Low.Facts) {ρ : Space → ℝ} (hρ : Rapid ρ) : 2*(∫ x, VJ x*ρ x) - eJ ≤ ∫ x, ∫ y, ρ x*ρ y/‖x-y‖ := by
  let I := (range 3).sigma fun c => range (rn (9+c))
  have p (i : Ft) (h : i ∈ I) : 0 < ra (9+i.1) i.2 := by simp [I] at h; /-> h : i.fst < 3 ∧ i.snd < rn (9 + i.fst) -/ exact L.2.1 _ h.1 _ h.2
  obtain ⟨σ, hσ⟩ : ∃ σ : Space → ℝ, σ = fun x => ∑ i ∈ I, rc (9+i.1) i.2*sg (ra (9+i.1) i.2) (cz i.1) x := ⟨_, rfl⟩
  have tσ : Trial σ := by
    rw [hσ]; clear hσ; clear_value I
    --> ⊢ Trial fun x => ∑ i ∈ I, rc (9 + i.fst) i.snd * sg (ra (9 + i.fst) i.snd) (cz i.fst) x
    induction I using Finset.induction with
    --> p : ∀ i ∈ ∅, 0 < ra (9 + i.fst) i.snd
    --> ⊢ Trial fun x => ∑ i ∈ ∅, rc (9 + i.fst) i.snd * sg (ra (9 + i.fst) i.snd) (cz i.fst) x
    | empty => simp only [sum_empty]; /-> ⊢ Trial fun x => 0 -/ exact isSubspace_trial.zero
    | insert i I h ih =>
      --> i : (_ : ℕ) × ℕ;  h : i ∉ I
      --> ih : (∀ i ∈ I, 0 < ra (9 + i.fst) i.snd) → Trial fun x => ∑ i ∈ I, rc (9 + i.fst) i.snd * sg (ra (9 + i.fst) i.snd) (cz i.fst) x
      --> p : ∀ i_1 ∈ insert i I, 0 < ra (9 + i_1.fst) i_1.snd
      --> ⊢ Trial fun x => ∑ i ∈ insert i I, rc (9 + i.fst) i.snd * sg (ra (9 + i.fst) i.snd) (cz i.fst) x
      simp only [sum_insert h]; /-> ⊢ Trial fun x => … + ∑ i ∈ I, rc (9 + i.fst) i.snd * sg (ra (9 + i.fst) i.snd) (cz i.fst) x -/ exact isSubspace_trial.closed _ _ _ (trial_sg (p i (by simp)) _) (ih fun i h => p i (by simp [h]))
  have k {V : Space → ℝ} (w : Weight V) : ∫ x, V x*σ x = ∑ i ∈ I, rc (9+i.1) i.2*∫ x, V x*sg (ra (9+i.1) i.2) (cz i.1) x := by
    simp only [hσ, mul_sum, mul_left_comm (V _), ← integral_const_mul]
    --> ⊢ ∫ (x : Space), ∑ x_1 ∈ I, rc (9 + x_1.fst) x_1.snd * (V x * sg (ra (9 + x_1.fst) x_1.snd) (cz x_1.fst) x) = ∑ x ∈ I, ∫ (a : Space), rc (9 + x.fst) x.snd * (V a * sg (ra (9 + x.fst) x.snd) (cz x.fst) a)
    exact integral_finsetSum _ fun i h => by have := trial_sg (p i h) (cz i.1); generalize sg _ _ = f at this; /-> i : (_ : ℕ) × ℕ;  h : i ∈ I;  f : Space → ℝ;  this : Trial f  ⊢ Integrable (fun x => rc (9 + i.fst) i.snd * (V x * f x)) volume -/ fun_prop
  have v (x) : VJ x = ∑ i ∈ I, rc (9+i.1) i.2*ga (ra (9+i.1) i.2) (cz i.1) x := by simp [I, sum_sigma, sum_range_succ, VJ, rd, rad, ga]
  have e (c : ℝ) (x) : ∫ y, c*σ y/‖x-y‖ = VJ x*c := by
    have : VJ x = ∫ y, 1/‖y-x‖*σ y := by rw [v, k (by fun_prop)]; /-> ⊢ ∑ i ∈ I, rc (9 + i.fst) i.snd * ga (ra (9 + i.fst) i.snd) (cz i.fst) x = ∑ i ∈ I, rc (9 + i.fst) i.snd * ∫ (x_1 : Space), 1 / ‖x_1 - x‖ * sg (ra (9 + i.fst) i.snd) (cz i.fst) x_1 -/ exact sum_congr rfl fun i h => by rw [poisson (p i h)]
    rw [this, ← integral_mul_const]
    --> ⊢ ∫ (y : Space), c * σ y / ‖x - y‖ = ∫ (a : Space), 1 / ‖a - x‖ * σ a * c
    congr 1; ext y; rw [norm_sub_rev]; /-> y : Space  ⊢ c * σ y / ‖y - x‖ = 1 / ‖y - x‖ * σ y * c -/ ring
  have t := coulomb_tangent_le hρ tσ.rapid
  --> t : (2 * ∫ (x : Space) (y : Space), ρ x * σ y / ‖x - y‖) - ∫ (x : Space) (y : Space), σ x * σ y / ‖x - y‖ ≤ ∫ (x : Space) (y : Space), ρ x * ρ y / ‖x - y‖
  simp only [e] at t
  --> t : (2 * ∫ (x : Space), VJ x * ρ x) - ∫ (x : Space), VJ x * σ x ≤ ∫ (x : Space) (y : Space), ρ x * ρ y / ‖x - y‖
  refine le_of_eq_of_le ?_ t; congr 1
  --> ⊢ eJ = ∫ (x : Space), VJ x * σ x
  rw [k (by fun_prop), sum_sigma]; refine sum_congr rfl fun c hc => sum_congr rfl fun l hl => ?_; congr 1
  --> c : ℕ;  hc : c ∈ range 3;  l : ℕ;  hl : l ∈ range (rn (9 + c))
  --> ⊢ ∑ d ∈ range 3, ∑ l_1 ∈ range (rn (9 + d)), rc (9 + d) l_1 * sgv (ra (9 + c) l) (cz c) (ra (9 + d) l_1) (cz d) = ∫ (x : Space), VJ x * sg (ra (9 + ⟨c, l⟩.fst) ⟨c, l⟩.snd) (cz ⟨c, l⟩.fst) x
  have h := L.2.1 c (mem_range.1 hc) l (mem_range.1 hl)
  --> h : 0 < ra (9 + c) l
  simp only [v, sum_mul, mul_assoc]
  --> ⊢ … = ∫ (x : Space), ∑ x_1 ∈ I, rc (9 + x_1.fst) x_1.snd * (ga (ra (9 + x_1.fst) x_1.snd) (cz x_1.fst) x * sg (ra (9 + c) l) (cz c) x)
  rw [integral_finsetSum _ fun i _ => by have := trial_sg h (cz c); have := temp_ga (ra_nn (9+i.1) i.2) (cz i.1); fun_prop, sum_sigma]
  --> ⊢ … = ∑ a ∈ range 3, ∑ s ∈ range (rn (9 + a)), ∫ (a_1 : Space), rc (9 + ⟨a, s⟩.fst) ⟨a, s⟩.snd * (ga (ra (9 + ⟨a, s⟩.fst) ⟨a, s⟩.snd) (cz ⟨a, s⟩.fst) a_1 * sg (ra (9 + c) l) (cz c) a_1)
  refine sum_congr rfl fun d _ => sum_congr rfl fun n _ => ?_
  --> d : ℕ;  x✝¹ : d ∈ range 3;  n : ℕ;  x✝ : n ∈ range (rn (9 + d))
  --> ⊢ rc (9 + d) n * sgv (ra (9 + c) l) (cz c) (ra (9 + d) n) (cz d) = ∫ (a : Space), rc (9 + ⟨d, n⟩.fst) ⟨d, n⟩.snd * (ga (ra (9 + ⟨d, n⟩.fst) ⟨d, n⟩.snd) (cz ⟨d, n⟩.fst) a * sg (ra (9 + c) l) (cz c) a)
  have A := Ax.ga h (ra_nn (9+d) n) (cz c) (cz d)
  --> A : Ax (ga (ra (9 + d) n) (cz d)) (ra (9 + c) l) (cz c) (rg (ra (9 + c) l) (cz c) (ra (9 + d) n) (cz d))
  have z : c0 0 = 1 ∧ c0 2 = -2 := by simp [c0, qm_gauss_derivative]
  rw [integral_const_mul, int_sg h _ A.1]; simp only [A.2, z, sgv]; norm_num only; /-> ⊢ rc (9 + d) n * ((4 * rg (ra (9 + c) l) (cz c) (ra (9 + d) n) (cz d) 1 0 - rg (ra (9 + c) l) (cz c) (ra (9 + d) n) (cz d) 0 2) / (4 * π)) = rc (9 + d) n * (-(4 * π)⁻¹ * (-2 * rg (ra (9 + c) l) (cz c) (ra (9 + d) n) (cz d) 1 0 + -2 * rg (ra (9 + c) l) (cz c) (ra (9 + d) n) (cz d) 1 0 + 1 * rg (ra (9 + c) l) (cz c) (ra (9 + d) n) (cz d) 0 2)) -/ ring
end W
end
end

-- Module Hf
section
noncomputable section
namespace W
open QM Finset Real Filter Topology
lemma cv_mul {F : ℕ → Space → ℝ} {f} {c : ℕ → ℝ} {d} (h : Converges F f) (hc : Tendsto c atTop (𝓝 d)) : Converges (fun n x => c n*F n x) fun x => d*f x := by
  obtain ⟨B, hB⟩ := hc.abs.bddAbove_range
  --> B : ℝ;  hB : B ∈ upperBounds (Set.range fun x => |c x|)
  refine ⟨fun n => (h.1 n).const_mul _, fun k => ?_, h.3.mono fun x hx => hc.mul hx⟩
  --> k : ℕ  ⊢ ∃ C, ∀ (n : ℕ) (x : Space), (1 + ‖x‖) ^ k * |c n * F n x| ≤ C
  obtain ⟨C, hC⟩ := h.2 k
  --> C : ℝ;  hC : ∀ (n : ℕ) (x : Space), (1 + ‖x‖) ^ k * |F n x| ≤ C
  refine ⟨B*C, fun n x => ?_⟩
  --> n : ℕ;  x : Space  ⊢ (1 + ‖x‖) ^ k * |c n * F n x| ≤ B * C
  rw [abs_mul, mul_left_comm]; /-> ⊢ |c n| * ((1 + ‖x‖) ^ k * |F n x|) ≤ B * C -/ exact mul_le_mul (hB ⟨n, rfl⟩) (hC n x) (by positivity) ((abs_nonneg _).trans (hB ⟨n, rfl⟩))
lemma ap_mul {F : ℕ → Space → ℝ} {f} {c : ℕ → ℝ} {d} (h : Approximates F f) (hc : Tendsto c atTop (𝓝 d)) : Approximates (fun n x => c n*F n x) fun x => d*f x :=
  ⟨fun n => by have := h.1 n; fun_prop, by have := h.2; fun_prop, cv_mul h.3 hc, fun v => by
    --> ⊢ Converges (fun n => pd v fun x => c n * F n x) (pd v fun x => d * f x)
    convert cv_mul (h.4 v) hc using 1 <;> ext <;> simp only [pd_const_mul]⟩
lemma gschmidt {φ : ℕ → Space → ℝ} (k) (O : Orbitals k φ) : ∃ F : ℕ → ℕ → Space → ℝ, (∀ i<k, Approximates (F i) (φ i)) ∧
    ∀ᶠ n in atTop, ∀ i<k, ∀ j<k, ∫ x, F i n x*F j n x = if i=j then 1 else 0 := …  -- left out, as it's proved elsewhere
lemma cv_J {F G : ℕ → Space → ℝ} {f g} (hF : Converges F f) (hG : Converges G g) (rf : Rapid f) (rg : Rapid g) :
    Tendsto (fun n => ∫ x, ∫ y, F n x*G n y*Kr 1 (x-y)) atTop (𝓝 (∫ x, ∫ y, f x*g y*Kr 1 (x-y))) := by
  have r {F : ℕ → Space → ℝ} {f} (h : Converges F f) (n) : Rapid (F n) := ⟨h.1 n, fun k => (h.2 k).imp fun _ h => h n⟩
  have e {f g : Space → ℝ} (a : Rapid f) (b : Rapid g) : ∫ x, ∫ y, f x*g y*Kr 1 (x-y) = ∫ p : Space×Space, Kr 1 (p.1-p.2)*(f p.1*g p.2) := by
    rw [integral_integral (int2 1 a b)]; simp only [mul_comm (Kr _ _)]; /-> ⊢ ∫ (z : Space × Space), f z.1 * g z.2 * Kr 1 (z.1 - z.2) ∂volume.prod volume = ∫ (p : Space × Space), f p.1 * g p.2 * Kr 1 (p.1 - p.2) -/ rfl
  simp only [e rf rg, e (r hF _) (r hG _)]
  --> ⊢ Tendsto (fun n => ∫ (p : Space × Space), Kr 1 (p.1 - p.2) * (F n p.1 * G n p.2)) atTop (𝓝 (∫ (p : Space × Space), Kr 1 (p.1 - p.2) * (f p.1 * g p.2)))
  have c : Converges (fun n (p : Space×Space) => F n p.1*G n p.2) fun p => f p.1*g p.2 := by
    refine ⟨fun n => ((hF.1 n).comp measurable_fst).mul ((hG.1 n).comp measurable_snd), fun k => ?_, ?_⟩
    --> k : ℕ  ⊢ ∃ C, ∀ (n : ℕ) (x : Space × Space), (1 + ‖x‖) ^ k * |F n x.1 * G n x.2| ≤ C
    · obtain ⟨A, a⟩ := hF.2 k; obtain ⟨B, b⟩ := hG.2 k
      --> A : ℝ;  a : ∀ (n : ℕ) (x : Space), (1 + ‖x‖) ^ k * |F n x| ≤ A;  B : ℝ
      --> b : ∀ (n : ℕ) (x : Space), (1 + ‖x‖) ^ k * |G n x| ≤ B
      refine ⟨A*B, fun n p => le_trans ?_ (mul_le_mul (a n p.1) (b n p.2) (by positivity) (le_trans (by positivity) (a n p.1)))⟩
      --> n : ℕ;  p : Space × Space
      --> ⊢ (1 + ‖p‖) ^ k * |F n p.1 * G n p.2| ≤ (1 + ‖p.1‖) ^ k * |F n p.1| * ((1 + ‖p.2‖) ^ k * |G n p.2|)
      rw [abs_mul, mul_mul_mul_comm, ← mul_pow]; gcongr
      --> ⊢ 1 + ‖p‖ ≤ (1 + ‖p.1‖) * (1 + ‖p.2‖)
      have : ‖p‖ ≤ ‖p.1‖+‖p.2‖ := max_le (by simp) (by simp)
      nlinarith [mul_nonneg (norm_nonneg p.1) (norm_nonneg p.2)]
    --> ⊢ ∀ᵐ (x : Space × Space), Tendsto (fun x_1 => F x_1 x.1 * G x_1 x.2) atTop (𝓝 (f x.1 * g x.2))
    · filter_upwards [(Measure.quasiMeasurePreserving_fst (ν := (volume : Measure Space))).ae hF.3, (Measure.quasiMeasurePreserving_snd (μ := (volume : Measure Space))).ae hG.3] with p a b using a.mul b
  exact c.integral_mul (by have := w_Kr 1; generalize Kr 1 = K at this; /-> K : Space → ℝ;  this : Weight K  ⊢ Weight fun p => K (p.1 - p.2) -/ fun_prop)
def HE (v : Space → ℝ) (φ : ℕ → Space → ℝ) := 2*∑ a ∈ range 4, form₁ v (φ a) (φ a) +
  ∑ a ∈ range 4, ∑ b ∈ range 4, (2*Jv 1 (φ a) (φ a) (φ b) (φ b)-Jv 1 (φ a) (φ b) (φ a) (φ b))
lemma HE_approx {v E} {φ : ℕ → Space → ℝ} (w : Weight v) (O : Orbitals 4 φ) (h : HE v φ < E) : ∃ χ : ℕ → Space → ℝ, AreOrbitals (fun i : Fin 4 => χ i) ∧ HE v χ < E := by
  obtain ⟨F, hF, e⟩ := gschmidt 4 O
  --> F : ℕ → ℕ → Space → ℝ;  hF : ∀ i < 4, Approximates (F i) (φ i)
  --> e : ∀ᶠ (n : ℕ) in atTop, ∀ i < 4, ∀ j < 4, ∫ (x : Space), F i n x * F j n x = if i = j then 1 else 0
  have A {i} (h : i ∈ range 4) := hF i (mem_range.1 h)
  --> A : ∀ {i : ℕ}, i ∈ range 4 → Approximates (F i) (φ i)
  have J {a b c d} (ha : a ∈ range 4) (hb : b ∈ range 4) (hc : c ∈ range 4) (hd : d ∈ range 4) := cv_J ((A ha).3.mul (A hb).3) ((A hc).3.mul (A hd).3)
    (by have := (A ha).2; have := (A hb).2; fun_prop) (by have := (A hc).2; have := (A hd).2; /-> a b c d : ℕ;  ha : a ∈ range 4;  hb : b ∈ range 4;  hc : c ∈ range 4;  hd : d ∈ range 4;  this✝ : Trial (φ c);  this : Trial (φ d)  ⊢ Rapid fun x => φ c x * φ d x -/ fun_prop)
  --> J : ∀ {a b c d : ℕ}, a ∈ range 4 → b ∈ range 4 → c ∈ range 4 → d ∈ range 4 → Tendsto (fun n => ∫ (x : Space) (y : Space), F a n x * F b n x * (F c n y * F d n y) * Kr 1 (x - y)) atTop (𝓝 (∫ (x : Space) (y : Space), φ a x * φ b x * (φ c y * φ d y) * Kr 1 (x - y)))
  have t : Tendsto (fun n => HE v (F · n)) atTop (𝓝 (HE v φ)) :=
    ((tendsto_finsetSum _ fun a ha => (A ha).tendsto_form₁ (A ha) w).const_mul 2).add
      (tendsto_finsetSum _ fun a ha => tendsto_finsetSum _ fun b hb => ((J ha ha hb hb).const_mul 2).sub (J ha hb ha hb))
  obtain ⟨n, a, b⟩ := (e.and (t.eventually (gt_mem_nhds h))).exists
  --> n : ℕ;  a : ∀ i < 4, ∀ j < 4, ∫ (x : Space), F i n x * F j n x = if i = j then 1 else 0
  --> b : (HE v fun x => F x n) < E
  exact ⟨(F · n), ⟨fun i => ⟨((hF i i.2).1 n).1, ((hF i i.2).1 n).2⟩, fun i j => by simp only [a i i.2 j j.2, Fin.val_inj]⟩, b⟩
end W
end
end

-- Module Final
section
noncomputable section
namespace W
open QM Finset Real Numerics
lemma nuc (x : Space) : (nuclei.map fun n => n.1/‖x-n.2‖).sum = -Vn x := by simp [nuclei, Vn, ax, cz]; /-> ⊢ 5 / ‖x - !₂[0, 0, 1.523]‖ + 4 / ‖x - !₂[0, 0, -1.904]‖ = 4 / ‖x - !₂[0, 0, -1.904]‖ + 5 / ‖x - !₂[0, 0, 1.523]‖ -/ ring
lemma mol {ψ : Config 8 → ℝ} (T : Trial ψ) : (molecule 8 4 nuclei).energy ψ = (SS 8 Vn).energy ψ + nuclearRepulsion nuclei*∫ x, ψ x^2 := by
  have : molecule 8 4 nuclei = (SS 8 Vn).perturb fun _ => nuclearRepulsion nuclei := by
    simp only [molecule, SS, Particles.perturb, coulomb, nuc, sub_neg_eq_add, sum_add_distrib]; congr 1; ext x; /-> x : Fin 8 → Space  ⊢ ∑ x_1, ∑ j < x_1, 1 / ‖x x_1 - x j‖ + ∑ x_1, Vn (x x_1) + nuclearRepulsion nuclei = ∑ i, Vn (x i) + ∑ i, ∑ j < i, 1 / ‖x i - x j‖ + nuclearRepulsion nuclei -/ ring
  --> this : molecule 8 4 nuclei = (SS 8 Vn).perturb fun x => nuclearRepulsion nuclei
  rw [this, energy_perturb (w_SS 8 w_Vn) (by fun_prop) T, mean, integral_const_mul]
lemma Vn_le (C : Ci.Facts) : ∀ᵐ x, Vn x ≤ pot 5 x := ae_off.mono fun x hx => by
  --> ⊢ Vn x ≤ pot 5 x
  obtain ⟨h, z⟩ := C.2.2.2.2.1
  --> h : ∀ c < 2, ∀ i < NM, 0 ≤ chk i 0 (5 - ↑c) 1 (27 + c) 0 0 0 0 0 0;  z : rn 29 = 0
  have a := chk_le (h 0 (by simp)) (by norm_num) (hx 0); have b := chk_le (h 1 (by simp)) (by norm_num) (hx 1)
  --> a : 0 ≤ 0 / ‖x - ax (cz 0)‖ ^ 2 + (5 - ↑0) / ‖x - ax (cz 0)‖ + 1 * rad (27 + 0) ‖x - ax (cz 0)‖ + 0 * rad 0 ‖x - ax (cz 0)‖ + 0 * rad 0 ‖x - ax (cz 0)‖ + 0 * rad 0 ‖x - ax (cz 0)‖
  --> b : 0 ≤ 0 / ‖x - ax (cz 1)‖ ^ 2 + (5 - ↑1) / ‖x - ax (cz 1)‖ + 1 * rad (27 + 1) ‖x - ax (cz 1)‖ + 0 * rad 0 ‖x - ax (cz 1)‖ + 0 * rad 0 ‖x - ax (cz 1)‖ + 0 * rad 0 ‖x - ax (cz 1)‖
  have c (r) : rad 29 r = 0 := by simp [rad, z]
  norm_num [pot, rd, Vn, c] at a b ⊢; /-> a : 0 ≤ 5 / ‖x - ax (cz 0)‖ + rad 27 ‖x - ax (cz 0)‖;  b : 0 ≤ 4 / ‖x - ax (cz 1)‖ + rad 28 ‖x - ax (cz 1)‖  ⊢ -(5 / ‖x - ax (cz 0)‖) ≤ rad 27 ‖x - ax (cz 0)‖ + rad 28 ‖x - ax (cz 1)‖ + 4 / ‖x - ax (cz 1)‖ -/ linarith
lemma ground (O : One.Facts) (H : Sdp.Facts) (L : Low.Facts) (C : Ci.Facts) :
    par 5 + nuclearRepulsion nuclei ≤ (molecule 8 4 nuclei).groundEnergy ∧ (molecule 8 4 nuclei).groundEnergy < par 1 + nuclearRepulsion nuclei := by
  have R := regular_molecule 8 4 nuclei
  --> R : Regular (molecule 8 4 nuclei)
  constructor
  --> ⊢ par 5 + nuclearRepulsion nuclei ≤ (molecule 8 4 nuclei).groundEnergy
  · refine R.le_groundEnergy_iff_states.2 fun ψ ⟨a, b, c, d⟩ => ?_
    --> ψ : (Fin 8 → Space) → ℝ;  x✝ : (molecule 8 4 nuclei).IsState ψ;  a : ContDiff ℝ (↑⊤) ψ
    --> b : HasCompactSupport ψ;  c : (molecule 8 4 nuclei).Allowed ψ;  d : ∫ (x : Fin 8 → Space), ψ x ^ 2 = 1
    --> ⊢ par 5 + nuclearRepulsion nuclei ≤ (molecule 8 4 nuclei).energy ψ
    have := core O H L (j := 0) (N := 8) (by simp) rfl ⟨a, b⟩ c d
    --> this : bnd 0 ≤ (SS 8 fun y => Vn y + ↑0 * VJ y).energy ψ
    simp only [Nat.cast_zero, zero_mul, add_zero] at this
    --> this : bnd 0 ≤ (SS 8 fun y => Vn y).energy ψ
    rw [mol (Test.trial ⟨a, b⟩), d]; /-> ⊢ par 5 + nuclearRepulsion nuclei ≤ (SS 8 Vn).energy ψ + nuclearRepulsion nuclei * 1 -/ linarith [L.2.2.1]
  --> ⊢ (molecule 8 4 nuclei).groundEnergy < par 1 + nuclearRepulsion nuclei
  obtain ⟨ψ, T, P, h⟩ := ci_up C
  --> ψ : (Fin 8 → Space) → ℝ;  T : Trial ψ;  P : Pauli 4 ψ
  --> h : (SS 8 (pot 5)).energy ψ < par 1 * ∫ (x : Fin 8 → Space), ψ x ^ 2
  refine R.groundEnergy_lt ((smoothable_pauli 4).admits T P) ?_
  --> ⊢ (molecule 8 4 nuclei).energy ψ < (par 1 + nuclearRepulsion nuclei) * ∫ (x : Config 8), ψ x ^ 2
  have : (SS 8 Vn).energy ψ ≤ (SS 8 (pot 5)).energy ψ := by
    rw [energy_eq (w_SS 8 w_Vn) T, energy_eq (w_SS 8 (by fun_prop)) T]; simp only [SS]
    --> ⊢ ∑ i, (∫ (x : Config 8), gradSqOf i ψ x) / (2 * 1) + ∫ (x : Fin 8 → Space), (∑ i, Vn (x i) + ∑ i, ∑ j < i, 1 / ‖x i - x j‖) * ψ x ^ 2 ≤ ∑ i, (∫ (x : Config 8), gradSqOf i ψ x) / (2 * 1) + ∫ (x : Fin 8 → Space), (∑ i, pot 5 (x i) + ∑ i, ∑ j < i, 1 / ‖x i - x j‖) * ψ x ^ 2
    refine add_le_add le_rfl (integral_mono_ae (by fun_prop) (by fun_prop) ((ae_all_iff.2 (ae_particle (Vn_le C))).mono fun x hx => ?_))
    --> x : Config 8;  hx : ∀ (i : Fin 8), Vn (x i) ≤ pot 5 (x i)  ⊢ (fun x => …) x ≤ (fun x => …) x
    dsimp only; gcongr with i; /-> i : Fin 8;  a✝ : i ∈ univ  ⊢ Vn (x i) ≤ pot 5 (x i) -/ exact hx i
  rw [mol T]; /-> ⊢ (SS 8 Vn).energy ψ + nuclearRepulsion nuclei * ∫ (x : Config 8), ψ x ^ 2 < … -/ linarith
lemma orbs {χ : ℕ → Space → ℝ} (h : AreOrbitals fun i : Fin 4 => χ i) : Orbitals 4 χ :=
  ⟨fun i hi => Test.trial ⟨(h.1 ⟨i,hi⟩).1, (h.1 ⟨i,hi⟩).2⟩, fun i hi j hj => by simpa using h.2 ⟨i,hi⟩ ⟨j,hj⟩⟩
lemma Jv1 (f g h k) : Jv 1 f g h k = ∫ x, ∫ y, f x*g x*(h y*k y)/‖x-y‖ := by simp [Jv, Kr, div_eq_mul_inv]
lemma JJ {χ : ℕ → Space → ℝ} (O : Orbitals 4 χ) (c : ℝ) : ∫ x, ∫ y, (∑ i ∈ range 4, c*χ i x^2)*(∑ i ∈ range 4, c*χ i y^2)/‖x-y‖ =
    c*c*∑ a ∈ range 4, ∑ b ∈ range 4, Jv 1 (χ a) (χ a) (χ b) (χ b) := by
  have r : ∀ i ∈ range 4, Rapid fun x => χ i x^2 := fun i h => by have := O.1 i (mem_range.1 h); /-> i : ℕ;  h : i ∈ range 4;  this : Trial (χ i)  ⊢ Rapid fun x => χ i x ^ 2 -/ fun_prop
  rw [repulsion_sum_sum _ _ _ _ r r]; /-> ⊢ ∑ i ∈ range 4, c * ∑ j ∈ range 4, c * ∫ (x : Space) (y : Space), χ i x ^ 2 * χ j y ^ 2 / ‖x - y‖ = … -/ simp only [Jv1, sq, mul_sum, mul_assoc c]
lemma VVs {χ : ℕ → Space → ℝ} (O : Orbitals 4 χ) (c : ℝ) {v} (w : Weight v) : ∫ x, v x*∑ i ∈ range 4, c*χ i x^2 = c*∑ i ∈ range 4, ∫ x, v x*χ i x^2 := by
  simp only [mul_sum, mul_left_comm (v _), ← integral_const_mul]
  --> ⊢ ∫ (x : Space), ∑ x_1 ∈ range 4, c * (v x * χ x_1 x ^ 2) = ∑ x ∈ range 4, ∫ (a : Space), c * (v a * χ x a ^ 2)
  exact integral_finsetSum _ fun i h => by have := O.1 i (mem_range.1 h); /-> i : ℕ;  h : i ∈ range 4;  this : Trial (χ i)  ⊢ Integrable (fun x => c * (v x * χ i x ^ 2)) volume -/ fun_prop
lemma fs {χ : ℕ → Space → ℝ} (O : Orbitals 4 χ) {v} (w : Weight v) : ∑ i ∈ range 4, form₁ v (χ i) (χ i) = ∑ i ∈ range 4, gradientEnergy (χ i) + ∑ i ∈ range 4, ∫ x, v x*χ i x^2 := by
  rw [← sum_add_distrib]; refine sum_congr rfl fun i h => ?_
  --> i : ℕ;  h : i ∈ range 4
  --> ⊢ form₁ v (χ i) (χ i) = gradientEnergy (χ i) + ∫ (x : Space), v x * χ i x ^ 2
  rw [form₁_self w (O.1 i (mem_range.1 h)), ← integral_div]; simp only [gradSq, sum_div]; /-> ⊢ (∫ (a : Space), ∑ i_1, pd (unit i_1) (χ i) a ^ 2 / 2) + ∫ (x : Space), v x * χ i x ^ 2 = … -/ rfl
lemma hf_eq {χ : ℕ → Space → ℝ} (O : Orbitals 4 χ) : hartreeFock nuclei (fun i : Fin 4 => χ i) (fun i : Fin 4 => χ i) = HE Vn χ + nuclearRepulsion nuclei := by
  have e (x) : ∑ i : Fin 4, χ i x^2 + ∑ i : Fin 4, χ i x^2 = ∑ i ∈ range 4, 2*χ i x^2 := by rw [← two_mul, mul_sum, Finset.sum_range]
  simp only [hartreeFock, electrostatic, oneSpin, selfRepulsion, e, nuc, JJ O, neg_mul, integral_neg, VVs O _ w_Vn, HE, fs O w_Vn, Pi.mul_apply, ← Jv1]
  simp only [Finset.sum_range, sum_sub_distrib, ← mul_sum, ← sum_div]; ring
lemma hf_low (O : One.Facts) (H : Sdp.Facts) (L : Low.Facts) {χ : ℕ → Space → ℝ} (h : Orbitals 4 χ) : par 6 ≤ HE Vn χ := by
  have z : Orbitals 0 χ := ⟨by simp, by simp⟩
  obtain ⟨T, P, n⟩ := occupy_spec (N := 4) h z rfl
  --> T : Trial (occupy 4 4 χ χ);  P : Pauli 4 (occupy 4 4 χ χ)
  --> n : ∫ (x : Config 4), occupy 4 4 χ χ x ^ 2 = 1
  have w : Weight fun y => Vn y + (1:ℕ)*VJ y := by fun_prop
  have a := (core' O H L (j := 1) (N := 4) (by simp) rfl).admits (w_SS 4 w) ((smoothable_pauli 4).admits T P)
  --> a : bnd 1 * ∫ (x : Config 4), occupy 4 4 χ χ x ^ 2 ≤ (SS 4 fun y => Vn y + ↑1 * VJ y).energy (occupy 4 4 χ χ)
  rw [n, ← form_self, (el_SS 4 w).single h z rfl, fs h w] at a
  have s : ∑ i ∈ range 4, ∫ x, (Vn x+(1:ℕ)*VJ x)*χ i x^2 = ∑ i ∈ range 4, ((∫ x, Vn x*χ i x^2) + ∫ x, VJ x*χ i x^2) :=
    sum_congr rfl fun i hi => by have := h.1 i (mem_range.1 hi); rw [← integral_add (by fun_prop) (by fun_prop)]; /-> i : ℕ;  hi : i ∈ range 4;  this : Trial (χ i)  ⊢ ∫ (x : Space), (Vn x + ↑1 * VJ x) * χ i x ^ 2 = ∫ (a : Space), Vn a * χ i a ^ 2 + VJ a * χ i a ^ 2 -/ simp [add_mul]
  have b := tangent L (ρ := fun x => ∑ i ∈ range 4, 1*χ i x^2) (by
    --> ⊢ Rapid fun x => ∑ i ∈ range 4, 1 * χ i x ^ 2
    obtain ⟨f, hf⟩ : ∃ f : Fin 4 → Space → ℝ, ∀ i : Fin 4, χ i = f i := ⟨_, fun _ => rfl⟩
    have t (i) : Trial (f i) := hf i ▸ h.1 i i.2
    simp only [Finset.sum_range, hf]; /-> ⊢ Rapid fun x => ∑ x_1, 1 * f x_1 x ^ 2 -/ fun_prop)
  --> b : (2 * ∫ (x : Space), VJ x * ∑ i ∈ range 4, 1 * χ i x ^ 2) - eJ ≤ ∫ (x : Space) (y : Space), ((∑ i ∈ range 4, 1 * χ i x ^ 2) * ∑ i ∈ range 4, 1 * χ i y ^ 2) / ‖x - y‖
  rw [JJ h, VVs h _ (by fun_prop)] at b
  --> b : 2 * (1 * ∑ i ∈ range 4, ∫ (x : Space), VJ x * χ i x ^ 2) - eJ ≤ 1 * 1 * ∑ a ∈ range 4, ∑ b ∈ range 4, Jv 1 (χ a) (χ a) (χ b) (χ b)
  have r (i j) : Jv 1 (χ i) (χ j) (χ j) (χ i) = Jv 1 (χ i) (χ j) (χ i) (χ j) := Jv_r ..
  simp only [s, sum_range_zero, sum_const_zero, Pi.mul_apply, mul_one_div, ← Jv1, sum_add_distrib, sum_sub_distrib] at a
  --> a : bnd 1 * 1 ≤ 0 + (∑ i ∈ range 4, gradientEnergy (χ i) + ((∑ x ∈ range 4, ∫ (x_1 : Space), Vn x_1 * χ x x_1 ^ 2) + ∑ x ∈ range 4, ∫ (x_1 : Space), VJ x_1 * χ x x_1 ^ 2)) + 0 + (∑ x ∈ range 4, ∑ x_1 ∈ range 4, Jv 1 (χ x) (χ x) (χ x_1) (χ x_1) - ∑ x ∈ range 4, ∑ x_1 ∈ range 4, Jv 1 (χ x) (χ x_1) (χ x_1) (χ x) + (0 - 0) + 0 + 0) / 2
  rw [sum_congr rfl fun i _ => sum_congr rfl fun j _ => r i j] at a
  --> a : bnd 1 * 1 ≤ … + (… - ∑ i ∈ range 4, ∑ j ∈ range 4, Jv 1 (χ i) (χ j) (χ i) (χ j) + (0 - 0) + 0 + 0) / 2
  simp only [HE, fs h w_Vn, sum_sub_distrib, ← mul_sum]
  --> ⊢ par 6 ≤ 2 * (∑ i ∈ range 4, gradientEnergy (χ i) + ∑ i ∈ range 4, ∫ (x : Space), Vn x * χ i x ^ 2) + (2 * ∑ i ∈ range 4, ∑ i_1 ∈ range 4, Jv 1 (χ i) (χ i) (χ i_1) (χ i_1) - ∑ x ∈ range 4, ∑ x_1 ∈ range 4, Jv 1 (χ x) (χ x_1) (χ x) (χ x_1))
  linarith [L.2.2.2.1]
theorem final (O : One.Facts) (H : Sdp.Facts) (L : Low.Facts) (C : Ci.Facts) : par 6 - par 1 ≤ quantity ∧ quantity < par 2 - par 5 := by
  obtain ⟨g1, g2⟩ := ground O H L C
  --> g1 : par 5 + nuclearRepulsion nuclei ≤ (molecule 8 4 nuclei).groundEnergy
  --> g2 : (molecule 8 4 nuclei).groundEnergy < par 1 + nuclearRepulsion nuclei
  have m := C.2.2.2.1.1
  --> m : 4 ≤ MC
  have o : Orbitals 4 ph := ⟨fun _ _ => trial_ph _, fun i _ j _ => (ph_orb C).2 i (by omega) j (by omega)⟩
  obtain ⟨χ, a, b⟩ := HE_approx w_Vn o (E := par 2) (lt_of_le_of_lt (by
    --> ⊢ HE Vn ph ≤ 2 * ∑ a ∈ range 4, hC a a + ∑ a ∈ range 4, ∑ b ∈ range 4, (2 * EC a a b b - EC a b a b)
    refine add_le_add (mul_le_mul_of_nonneg_left (sum_le_sum fun i _ => ?_) (by norm_num)) le_rfl
    --> i : ℕ;  x✝ : i ∈ range 4  ⊢ form₁ Vn (ph i) (ph i) ≤ hC i i
    rw [hC_eq, form₁_self w_Vn (trial_ph _), form₁_self (by fun_prop) (trial_ph _)]
    --> ⊢ (∫ (x : Space), gradSq (ph i) x) / 2 + ∫ (x : Space), Vn x * ph i x ^ 2 ≤ (∫ (x : Space), gradSq (ph i) x) / 2 + ∫ (x : Space), pot 5 x * ph i x ^ 2
    exact add_le_add le_rfl (integral_mono_ae (by fun_prop) (by fun_prop) ((Vn_le C).mono fun x h => mul_le_mul_of_nonneg_right h (sq_nonneg _)))) (hf_num C))
  --> χ : ℕ → Space → ℝ;  a : AreOrbitals fun i => χ ↑i;  b : HE Vn χ < par 2
  unfold quantity
  --> ⊢ par 6 - par 1 ≤ sInf {E | ∃ φ, AreOrbitals φ ∧ E = hartreeFock nuclei φ φ} - (molecule 8 4 nuclei).groundEnergy ∧ sInf {E | ∃ φ, AreOrbitals φ ∧ E = hartreeFock nuclei φ φ} - (molecule 8 4 nuclei).groundEnergy < par 2 - par 5
  set S := {E | ∃ φ : Fin 4 → Space → ℝ, AreOrbitals φ ∧ E = hartreeFock nuclei φ φ}
  --> ⊢ par 6 - par 1 ≤ sInf S - (molecule 8 4 nuclei).groundEnergy ∧ sInf S - (molecule 8 4 nuclei).groundEnergy < par 2 - par 5
  have mem : HE Vn χ + nuclearRepulsion nuclei ∈ S := ⟨_, a, (hf_eq (orbs a)).symm⟩
  have lo : ∀ E ∈ S, par 6 + nuclearRepulsion nuclei ≤ E := by
    rintro _ ⟨φ, h, rfl⟩
    --> φ : Fin 4 → Space → ℝ;  h : AreOrbitals φ  ⊢ par 6 + nuclearRepulsion nuclei ≤ hartreeFock nuclei φ φ
    obtain ⟨f, rfl⟩ : ∃ f : ℕ → Space → ℝ, φ = fun i : Fin 4 => f i := ⟨fun i => if h : i<4 then φ ⟨i,h⟩ else 0, by simp⟩
    --> ⊢ par 6 + nuclearRepulsion nuclei ≤ hartreeFock nuclei (fun i => f ↑i) fun i => f ↑i
    rw [hf_eq (orbs h)]; /-> ⊢ par 6 + nuclearRepulsion nuclei ≤ HE Vn f + nuclearRepulsion nuclei -/ linarith [hf_low O H L (orbs h)]
  have := le_csInf ⟨_, mem⟩ lo; have := csInf_le ⟨_, lo⟩ mem
  --> this✝ : par 6 + nuclearRepulsion nuclei ≤ sInf S;  this : sInf S ≤ HE Vn χ + nuclearRepulsion nuclei
  constructor <;> linarith
end W
end
end

-- Module Main
def Main.Facts : Prop :=
  (((0.152427 : ℝ) ≤ ((Numerics.«par» (6 : ℕ)) - (Numerics.«par» (1 : ℕ)))) ∧ (((Numerics.«par» (2 : ℕ)) - (Numerics.«par» (5 : ℕ))) ≤ (0.434860 : ℝ))) ∧
  True
theorem Facts.Ci (h : _root_.Facts) : Ci.Facts :=
  ⟨h.1, h.2.1, h.2.2.1, h.2.2.2.1, h.2.2.2.2.1, trivial⟩
theorem Facts.One (h : _root_.Facts) : One.Facts := …  -- left out, as it's much like another proof
theorem Facts.Sdp (h : _root_.Facts) : Sdp.Facts := …  -- left out, as it's much like another proof
theorem Facts.Low (h : _root_.Facts) : Low.Facts :=
  ⟨h.2.2.2.2.2.2.2.2.2.2.2.2.2.2.2.2.2.2.2.2.2.2.2.2.2.2.1, h.2.2.2.2.2.2.2.2.2.2.2.2.2.2.2.2.2.2.2.2.2.2.2.2.2.2.2.1, h.2.2.2.2.2.2.2.2.2.2.2.2.2.2.2.2.2.2.2.2.2.2.2.2.2.2.2.2.1, h.2.2.2.2.2.2.2.2.2.2.2.2.2.2.2.2.2.2.2.2.2.2.2.2.2.2.2.2.2.1, trivial⟩
theorem Facts.Main (h : _root_.Facts) : Main.Facts :=
  ⟨h.2.2.2.2.2.2.2.2.2.2.2.2.2.2.2.2.2.2.2.2.2.2.2.2.2.2.2.2.2.2.1, trivial⟩
section
theorem main : Facts → Claim (0.152427) ∧ ¬Claim (0.434860) := fun h => by
  --> ⊢ Claim 0.152427 ∧ ¬Claim 0.434860
  obtain ⟨a, b⟩ := W.final h.One h.Sdp h.Low h.Ci
  --> a : Numerics.par 6 - Numerics.par 1 ≤ quantity;  b : quantity < Numerics.par 2 - Numerics.par 5
  obtain ⟨c, d⟩ := h.Main.1
  --> c : 0.152427 ≤ Numerics.par 6 - Numerics.par 1;  d : Numerics.par 2 - Numerics.par 5 ≤ 0.434860
  exact ⟨c.trans a, not_le.2 (b.trans_le d)⟩
end
```
